# Twisting hydrogen peroxide: a lower bound proved in Lean

## Problem

I want a rigorous lower bound on the ground-state energy of hydrogen peroxide, H₂O₂, at each of four geometries. The twist about the O–O bond, the dihedral angle H–O–O–H, takes the values 0, 60, 120 and 180 degrees. The O–O bond stays 2.745 bohr long, the O–H bonds 1.817 bohr, and the O–O–H angles stay at 100 degrees. The Hamiltonian is the nonrelativistic Coulomb one, with fixed point nuclei, and the energy includes their repulsion. The quantity to bound is the mean of the four ground-state energies. Its known value, an estimate, is -151.559 hartree.

## Result

The exact value is at least -154.150425. That is below the reference value by 1.7% of that value's size.

## The claim in Lean 4

```lean
import Mathlib

open MeasureTheory

abbrev Space := EuclideanSpace ℝ (Fin 3)

/-- The Coulomb energy of electrons at `x`, among nuclei given as (charge, position). -/
noncomputable def potential {N : ℕ} (nuclei : List (ℝ × Space)) (x : Fin N → Space) : ℝ :=
  ∑ i, ((∑ j ∈ Finset.Iio i, 1 / ‖x i - x j‖) - (nuclei.map fun n => n.1 / ‖x i - n.2‖).sum)

noncomputable def kinetic {N : ℕ} (ψ : (Fin N → Space) → ℝ) (x : Fin N → Space) : ℝ :=
  ∑ i, ∑ k, fderiv ℝ ψ x (Pi.single i (EuclideanSpace.single k 1)) ^ 2 / 2

/-- Every state of `N` electrons, of which the first `up` have spin up, has energy at least `E`. -/
def EnergyAtLeast (N up : ℕ) (nuclei : List (ℝ × Space)) (E : ℝ) : Prop :=
  ∀ ψ : (Fin N → Space) → ℝ, ContDiff ℝ (⊤ : ℕ∞) ψ → HasCompactSupport ψ →
    (∀ i j : Fin N, i ≠ j → (i.val < up ↔ j.val < up) → ∀ x, ψ (x ∘ Equiv.swap i j) = -ψ x) →
    E * ∫ x, ψ x ^ 2 ≤ ∫ x, (kinetic ψ x + potential nuclei x * ψ x ^ 2)

/-- The Coulomb repulsion of the nuclei, with each pair counted once. -/
noncomputable def nuclearRepulsion : List (ℝ × Space) → ℝ
  | [] => 0
  | n :: rest => (rest.map fun m => n.1 * m.1 / ‖n.2 - m.2‖).sum + nuclearRepulsion rest

/-- The electrons' energy plus the nuclei's repulsion is at least `E` in every state. -/
def TotalEnergyAtLeast (N up : ℕ) (nuclei : List (ℝ × Space)) (E : ℝ) : Prop :=
  EnergyAtLeast N up nuclei (E - nuclearRepulsion nuclei)

/-- The nuclei at each geometry of the scan. -/
noncomputable def geometries : Fin 4 → List (ℝ × Space) :=
  ![
    -- 0 degrees
    [(8, !₂[0, 1.3723, 0]), (1, !₂[0, 1.6879, 1.7899]), (8, !₂[0, -1.3723, 0]),
      (1, !₂[0, -1.6879, 1.7899])],
    -- 60 degrees
    [(8, !₂[0, 1.3723, 0]), (1, !₂[0.8949, 1.6879, 1.5501]), (8, !₂[0, -1.3723, 0]),
      (1, !₂[-0.8949, -1.6879, 1.5501])],
    -- 120 degrees
    [(8, !₂[0, 1.3723, 0]), (1, !₂[1.5501, 1.6879, 0.8949]), (8, !₂[0, -1.3723, 0]),
      (1, !₂[-1.5501, -1.6879, 0.8949])],
    -- 180 degrees
    [(8, !₂[0, 1.3723, 0]), (1, !₂[1.7899, 1.6879, 0]), (8, !₂[0, -1.3723, 0]),
      (1, !₂[-1.7899, -1.6879, 0])]]

def Claim (bound : ℝ) : Prop :=
  ∃ e : Fin 4 → ℝ, (∀ k, TotalEnergyAtLeast 18 9 (geometries k) (e k)) ∧ bound ≤ (∑ k, e k) / 4
```

## Numerical facts

These assertions were checked in ball arithmetic. The proof assumes them, as the proposition `Facts` about exact real numbers, with their definitions in the namespace `Numerics`. A body of `...` stands for an array in the certificate.

```python
# Finite facts for a lower bound on the energy of H2O2. Throughout, g < 4 is the geometry.
# Functions marked "hint" only produce candidates: the proof never looks inside them.

# ---------- Indices, and fixed-point arithmetic (its errors are bounded in Solution.lean) ----------
def tri(a:Nat,b:Nat)->Nat:
    return max(a,b)*(max(a,b)+1)//2+min(a,b)
def tr1(i:Nat)->Nat: ...
def tr2(i:Nat)->Nat: ...
assert all(tr1(tri(a,b))==max(a,b) and tr2(tri(a,b))==min(a,b) for a in range(1400) for b in range(1400)) #tri
def wt(i:Nat,j:Nat)->Real:
    return real(1) if i==j else real(2)
def dl(i:Nat,j:Nat)->Real:
    return real(1) if i==j else real(0)
def pm(i:Nat)->Real:
    return real(1) if i%2==0 else -1
def vl(a:Nat)->Real:
    return a/2305843009213693952-1
def fm(a:Nat,b:Nat)->Nat:
    return 4611686018427387904+2*((a//2147483648)*(b//2147483648)+((a//2147483648)*(b%2147483648)+(a%2147483648)*(b//2147483648))//2147483648)-(a+b)
def fs(i:Nat,a:Nat)->Nat:
    return a if i%2==0 else 4611686018427387904-a
def sv(a:Nat)->Real:
    return real(min(a,268435456))-134217728
def sm(a:Nat,b:Nat)->Nat:
    return 36028797018963968+min(a,268435456)*min(b,268435456)-134217728*(min(a,268435456)+min(b,268435456))
def bs(k:Nat,a:Nat,w:Nat,y:Real)->Nat: # hint
    return a if k==0 else bs(k-1,a if y<a+w else a+w,w//2,y)
def guess(x:Real)->Nat: # hint
    y=x*2305843009213693952
    return 2305843009213693952 if abs(y)<0.3 else bs(62,0,2305843009213693952,y+2305843009213693952.37)
def accept(x:Real,q:Nat)->Nat:
    return q if abs(x)<=1 and abs(vl(q)-x)*2305843009213693952<=1 else 4611686018427387905
def qz(x:Real)->Nat:
    return accept(x,guess(x))

# ---------- Sums of exponentials in z = r^2 ----------
# 0, 1: screened O and H potentials. 2: Green function. 3: long-range kernel w. 4: m >= 1/(1/r-w+C). 5-7: screening.
def gc(r:Nat,i:Nat)->Real: ...
def ged(r:Nat,i:Nat)->Real: ...
@table(8,21)
def ge(r:Nat,i:Nat)->Real:
    return abs(ged(r,i))
def lin(r:Nat,s:Real,a:Real,b:Real)->Real:
    return sum(min(s*gc(r,i)*(exp(-ge(r,i)*a)*(1-ge(r,i)*(b-a))),s*gc(r,i)*exp(-ge(r,i)*b)) for i in range(21))
def linv(c:Real,a:Real,b:Real)->Real:
    return min(c*((2*a-b)/a**2),c*(1/b))
def lsq(c:Real,a:Real,b:Real)->Real:
    return min(c*((3*a-b)/(2*a*sqrt(a))),c*(1/sqrt(b)))
def near(r:Nat,s:Real)->Real:
    return sum(min(s*gc(r,i)*exp(-ge(r,i)*0.00000000000001),s*gc(r,i)*1) for i in range(21))
def far(r:Nat,s:Real)->Real:
    return sum(s*gc(r,i) if ge(r,i)==0 else min(s*gc(r,i)*0,s*gc(r,i)*exp(-ge(r,i)*1000000000000)) for i in range(21))
def zz(i:Nat)->Real:
    return 0.00000000000001*1.0004**i
def loO(a:Real,b:Real)->Real:
    return lin(0,1,a,b)+lin(5,1,a,b)+lin(6,1,a,b)+linv(0.000002,a,b)+lsq(-8,a,b)+0.00001
def loH(a:Real,b:Real)->Real:
    return lin(1,1,a,b)+lin(7,1,a,b)+linv(0.000004,a,b)+lsq(-1,a,b)+0.02
def loG(a:Real,b:Real)->Real:
    return lin(2,1,a,b)+linv(-1,0.499952*a+0.25,0.499952*b+0.25)+0.0000000003
def loS(a:Real,b:Real)->Real:
    return lin(3,-1,a,b)+lsq(1,a,b)+0.003
assert 1000000000000<=zz(150000) #zz
assert all(0<=loO(zz(i),zz(i+j)) for i in range(150000) for j in range(2)) #loO
assert all(0<=loH(zz(i),zz(i+j)) for i in range(150000) for j in range(2)) #loH
assert all(0<=loG(zz(i),zz(i+j)) for i in range(150000) for j in range(2)) #loG
assert all(0.0001<=lin(4,1,zz(i),zz(i+j)) and 1<=lin(4,1,zz(i),zz(i+j))*loS(zz(i),zz(i+j)) for i in range(150000) for j in range(2)) #loS
assert 0<=near(0,1)+near(5,1)+near(6,1) and 0<=near(1,1)+near(7,1) and 4<=near(2,1) and -1<=near(3,-1) and 0.0001<=near(4,1) #near
assert -0.000001<=far(0,1)+far(5,1)+far(6,1) and -0.01<=far(1,1)+far(7,1) and -0.0000000001<=far(2,1) and 1<=far(4,1) and 1<=far(4,1)*(far(3,-1)+0.003) #far
w0=sum(gc(3,i) for i in range(21))

# ---------- Nuclei, and Gaussian integrals in one dimension ----------
def hx(g:Nat)->Nat:
    return 0 if g==0 else 8949 if g==1 else 15501 if g==2 else 17899
def Rn(g:Nat,A:Nat,d:Nat)->Nat:
    return (33723 if A==0 else 36879 if A==1 else 6277 if A==2 else 3121) if d==1 else 20000 if A%2==0 else 20000+hx(3-g) if d==2 else 20000+hx(g) if A==1 else 20000-hx(g)
def co(n:Nat)->Real:
    return n/10000-2
@table(4,4,3)
def RR(g:Nat,A:Nat,d:Nat)->Real:
    return co(Rn(g,A,d))
def cf(g:Nat,d:Nat)->Nat:
    return 8 if d==1 else 2*g+d//2
def nj(c:Nat)->Nat: ...
def na(c:Nat)->Nat: ...
def nu(c:Nat)->Nat: ...
def cen(c:Nat,j:Nat)->Real: ...
def exd(c:Nat,j:Nat)->Real: ...
def dg(c:Nat,j:Nat)->Nat: ...
def nm(c:Nat,j:Nat)->Real: ...
def idx(g:Nat,a:Nat,d:Nat)->Nat: ...
assert all(idx(g,a,d)<nj(cf(g,d)) and nj(cf(g,d))<=110 for g in range(4) for a in range(388) for d in range(3)) #idx
assert all(idx(g,a,d)<na(cf(g,d)) and na(cf(g,d))<=50 for g in range(4) for a in range(210) for d in range(3)) #ida
@table(9,110)
def ex(c:Nat,j:Nat)->Real:
    return max(exd(c,j),1/1024)
def bc(c:Nat,j:Nat,o:Real,m:Nat)->Real:
    return nm(c,j)*(o-cen(c,j))**(dg(c,j)-m)*choose(dg(c,j),m)
def d1(c:Nat,j:Nat,m:Nat)->Real:
    return (real(m)+1)*bc(c,j,0,m+1)+2*ex(c,j)*(cen(c,j)*bc(c,j,0,m)-(0 if m==0 else bc(c,j,0,m-1)))
def d2(c:Nat,j:Nat,m:Nat)->Real:
    return (real(m)+1)*d1(c,j,m+1)+2*ex(c,j)*(cen(c,j)*d1(c,j,m)-(0 if m==0 else d1(c,j,m-1)))
@table(9,110,2,8)
def pc(c:Nat,j:Nat,f:Nat,m:Nat)->Real:
    return bc(c,j,0,m) if f==0 else d2(c,j,m)
def pl(c:Nat,j:Nat,f:Nat)->Nat:
    return dg(c,j)+1 if f==0 else dg(c,j)+3
@table(12)
def db(k:Nat)->Real:
    return 1 if k==0 else (real(k)-1/2)*db(k-1)
@table(24,12)
def cb(n:Nat,k:Nat)->Real:
    return choose(n,2*k)*db(k)
def mom(n:Nat,m:Real,v:Real)->Real:
    return sum(cb(n,k)*v**k*m**(n-2*k) for k in range(n//2+1))
def BW(c:Nat,i:Nat,f:Nat,j:Nat,h:Nat,e:Real,x:Real,t:Real,y:Real,k:Nat)->Real:
    v=1/(ex(c,i)+ex(c,j)+e+t)
    b=ex(c,i)*cen(c,i)+ex(c,j)*cen(c,j)+e*x+t*y
    @table(pl(c,i,f)+pl(c,j,h)-1)
    def w(m:Nat)->Real:
        return mom(m+k,b*v,v)
    return exp(b*b*v-(ex(c,i)*cen(c,i)**2+ex(c,j)*cen(c,j)**2+e*x**2+t*y**2))*sqrt(pi*v)*sum(pc(c,i,f,m)*sum(pc(c,j,h,n)*w(m+n) for n in range(pl(c,j,h))) for m in range(pl(c,i,f)))
# Rows: r < 1275 is a product of two functions, and 1275 + j is a single one.
@table(9,1385)
def ra(c:Nat,r:Nat)->Real:
    return ex(c,tr1(r))+ex(c,tr2(r)) if r<1275 else ex(c,r%1275)
@table(9,1385)
def rp(c:Nat,r:Nat)->Real:
    return (ex(c,tr1(r))*cen(c,tr1(r))+ex(c,tr2(r))*cen(c,tr2(r)))/ra(c,r) if r<1275 else cen(c,r%1275)
def rl(c:Nat,r:Nat)->Nat:
    return dg(c,tr1(r))+dg(c,tr2(r))+1 if r<1275 else dg(c,r%1275)+1
@table(9,1385,9)
def rc(c:Nat,r:Nat,k:Nat)->Real:
    return exp(-(ex(c,tr1(r))*ex(c,tr2(r))/ra(c,r))*(cen(c,tr1(r))-cen(c,tr2(r)))**2)*sum(bc(c,tr1(r),rp(c,r),m)*bc(c,tr2(r),rp(c,r),n)*dl(m+n,k) for m in range(dg(c,tr1(r))+1) for n in range(dg(c,tr2(r))+1)) if r<1275 else bc(c,r%1275,rp(c,r),k)
@table(9,9)
def bn(n:Nat,k:Nat)->Real:
    return choose(n,k)
def Two(c:Nat,r:Nat,s:Nat,t:Real)->Real:
    u=1/(ra(c,s)+t)
    a=ra(c,s)*t*u
    v=1/(ra(c,r)+a)
    D=rp(c,r)-rp(c,s)
    @table(rl(c,s))
    def x(n:Nat)->Real:
        return mom(n,t*u*D,u)
    @table(rl(c,r)+rl(c,s)-1)
    def w(n:Nat)->Real:
        return mom(n,-(a*v*D),v)
    return exp(-(ra(c,r)*a*v)*D**2)*sqrt(pi*u)*sqrt(pi*v)*sum(rc(c,s,n)*sum(bn(n,k)*(t*u)**k*x(n-k)*sum(rc(c,r,m)*w(m+k) for m in range(rl(c,r))) for k in range(n+1)) for n in range(rl(c,s)))

# ---------- One-electron matrices over 388 Gaussians; 246 exactly orthonormal orbitals ----------
@table(9,110,2,110,2,3)
def T2(c:Nat,i:Nat,f:Nat,j:Nat,h:Nat,k:Nat)->Real:
    return BW(c,i,f,j,h,0,0,0,0,2*k)
def fl(s:Nat,d:Nat)->Nat:
    return 1 if s==d else 0
def kc(s:Nat)->Real:
    return 0.25 if s==3 else -0.499952
@table(4,388,388)
def SS(g:Nat,a:Nat,b:Nat)->Real:
    return prod(T2(cf(g,d),idx(g,a,d),0,idx(g,b,d),0,0) for d in range(3))
@table(4,388,388)
def KK(g:Nat,a:Nat,b:Nat)->Real:
    return sum(kc(s)*prod(T2(cf(g,d),idx(g,a,d),fl(s,d),idx(g,b,d),0,0) for d in range(3)) for s in range(4))
def mate(a:Nat)->Nat:
    return a+1-2*(a%2)
@table(4,388)
def sg(g:Nat,a:Nat)->Nat:
    return dg(cf(g,0),idx(g,a,0))+dg(cf(g,1),idx(g,a,1))
assert all(dg(cf(g,d),idx(g,mate(a),d))==dg(cf(g,d),idx(g,a,d)) and exd(cf(g,d),idx(g,mate(a),d))==exd(cf(g,d),idx(g,a,d)) and nm(cf(g,d),idx(g,mate(a),d))==nm(cf(g,d),idx(g,a,d)) and cen(cf(g,d),idx(g,mate(a),d))==(cen(cf(g,d),idx(g,a,d)) if d==2 else -cen(cf(g,d),idx(g,a,d))) for g in range(4) for a in range(210) for d in range(3)) #mate
def C0d(g:Nat,b:Nat,p:Nat)->Real: ...
def Cpd(g:Nat,b:Nat,p:Nat)->Real: ...
@table(4,246,246)
def C0(g:Nat,b:Nat,p:Nat)->Real: # hint
    return C0d(g,b//2,p)*pm(b*(sg(g,b)+p))
@table(4,388,388)
def Cp(g:Nat,p:Nat,b:Nat)->Real: # hint
    return Cpd(g,b//2,p)*pm(b*(sg(g,b)+p))
@table(4,246,246)
def SC0(g:Nat,a:Nat,q:Nat)->Real:
    return sum(SS(g,a,b)*C0(g,b,q) for b in range(246))
@table(4,246,246)
def S0(g:Nat,p:Nat,q:Nat)->Real:
    return sum(C0(g,a,p)*SC0(g,a,q) for a in range(246))
@table(4,246,246)
def LL(g:Nat,j:Nat,i:Nat)->Real:
    return 0 if i<j else (S0(g,j,i)-sum(LL(g,k,j)*LL(g,k,i) for k in range(j)))/sqrt(S0(g,j,j)-sum(LL(g,k,j)*LL(g,k,j) for k in range(j)))
assert all(0<LL(g,j,j) for g in range(4) for j in range(246)) #LL
@table(4,246,246)
def CC(g:Nat,p:Nat,b:Nat)->Real:
    return (C0(g,b,p)-sum(LL(g,q,p)*CC(g,q,b) for q in range(p)))/LL(g,p,p)
@table(4,388,246)
def SC(g:Nat,a:Nat,p:Nat)->Real:
    return sum(CC(g,p,b)*SS(g,a,b) for b in range(246))
@table(4,388,388)
def KC(g:Nat,j:Nat,a:Nat)->Real:
    return sum(Cp(g,j,b)*KK(g,a,b) for b in range(388))
@table(4,388,388)
def Kp(g:Nat,i:Nat,j:Nat)->Real:
    return sum(Cp(g,i,a)*KC(g,j,a) for a in range(388))
assert all(psd(388,lambda i,j:dl(i,j)-Kp(g,i,j)) and psd(388,lambda i,j:2*Kp(g,i,j)-dl(i,j)) for g in range(4)) #Kp

# ---------- Coercivity off the basis: Poincare on boxes, and the Green function ----------
def lam(r:Nat,i:Nat)->Real: ...
def th2(g:Nat)->Real: ...
assert all(0<lam(r,i) and (i<15 or 0<=gc(r,i)) for r in range(2) for i in range(21)) #lam
assert all(0<th2(g) and th2(g)<0.5 for g in range(4)) #th2
def vc(A:Nat,i:Nat)->Real:
    return gc(A%2,i)*(1 if i<15 else 1+1/lam(A%2,i))
def hc(A:Nat,i:Nat)->Real:
    return gc(A%2,i)*(1 if i<15 else 1+lam(A%2,i))
assert sum(max(vc(A,i+1)*0,vc(A,i+1)*exp(-ge(A%2,i+1)*49)) for A in range(4) for i in range(20))<=0.011 and gc(1,0)<=0.054 and gc(0,0)<=-0.037 and ge(0,0)<=0.0052 and 0.0022<=ge(1,0) #out
assert all(sum((RR(g,2*A,d)-RR(g,2*A+1,d))**2 for d in range(3))<=3.4 for g in range(4) for A in range(2)) #OH
def nI(g:Nat)->Nat: ...
assert all(nI(g)+1<=4000 for g in range(4)) #nI
def iv(g:Nat,i:Nat,d:Nat)->Nat: ...
def ends(g:Nat,d:Nat,I:Nat,s:Nat)->Nat: ...
def cut(g:Nat,d:Nat,k:Nat)->Real: ...
def ax(g:Nat,i:Nat)->Nat: ...
def ch(g:Nat,j:Nat)->Nat: ...
def ci(g:Nat,j:Nat)->Nat: ...
def lo(g:Nat,i:Nat,d:Nat)->Real:
    return cut(g,d,ends(g,d,iv(g,i,d),0))
def hi(g:Nat,i:Nat,d:Nat)->Real:
    return cut(g,d,ends(g,d,iv(g,i,d),1))
assert all(lo(g,0,d)==-9 and hi(g,0,d)==9 and abs(RR(g,A,d))<=2 for g in range(4) for d in range(3) for A in range(4)) #root
assert all(lo(g,i,d)<hi(g,i,d) for g in range(4) for i in range(2*nI(g)+1) for d in range(3)) #lohi
assert all(ch(g,j)<2*nI(g) and ci(g,j)<2*nI(g) and ci(g,ch(g,j))==j and ch(g,ci(g,j))==j for g in range(4) for j in range(2*nI(g))) #ch
assert all(ax(g,i)<3 and lo(g,ch(g,2*i)+1,d)==lo(g,i,d) and hi(g,ch(g,2*i+1)+1,d)==hi(g,i,d) and (hi(g,ch(g,2*i)+1,d)==lo(g,ch(g,2*i+1)+1,d) if d==ax(g,i) else hi(g,ch(g,2*i)+1,d)==hi(g,i,d) and lo(g,ch(g,2*i+1)+1,d)==lo(g,i,d)) for g in range(4) for i in range(nI(g)) for d in range(3)) #split
def dn(a:Real,b:Real,x:Real)->Real:
    return max(max(a-x,x-b),0)**2
def df(a:Real,b:Real,x:Real)->Real:
    return max(b-x,x-a)**2
def omg(a:Real,r:Real,y:Real)->Real:
    return 0.006+0.055*a+r*(0.5+0.006*r+0.03*y)
def sq0(g:Nat,i:Nat,d:Nat)->Real:
    return dn(lo(g,i,d),hi(g,i,d),0)
def Vup(g:Nat,i:Nat)->Real:
    return sum(max(vc(A,k)*exp(-ge(A%2,k)*sum(df(lo(g,i,d),hi(g,i,d),RR(g,A,d)) for d in range(3))),vc(A,k)*exp(-ge(A%2,k)*sum(dn(lo(g,i,d),hi(g,i,d),RR(g,A,d)) for d in range(3)))) for A in range(4) for k in range(21))+1/omg(dn(sq0(g,i,1),df(lo(g,i,1),hi(g,i,1),0),1.88320729),sq0(g,i,0)+sq0(g,i,2),sq0(g,i,1))
@table(4,4000)
def VV(g:Nat,i:Nat)->Real:
    return max(Vup(g,nI(g)+i)-0.0775,0)
assert all(VV(g,i)*(hi(g,nI(g)+i,d)-lo(g,nI(g)+i,d))**2<=1.52 for g in range(4) for i in range(nI(g)+1) for d in range(3)) #size
def vol(g:Nat,i:Nat)->Real:
    return prod(hi(g,nI(g)+i,d)-lo(g,nI(g)+i,d) for d in range(3))
@table(4,4000)
def ww(g:Nat,i:Nat)->Real:
    return sqrt(VV(g,i)/vol(g,i))
def anti(n:Nat,a:Real,x:Real)->Real:
    return sqrt(pi)/2*erf(sqrt(a)*x)/sqrt(a) if n==0 else ((real(n)-1)*anti(n-2,a,x)-x**(n-1)*exp(-a*x**2))/(2*a)
def Ph(a:Real,x:Real)->Real:
    return x*anti(0,a,x)+exp(-a*x**2)/(2*a)
assert all(0<ge(2,t) and 0<ge(3,t) and 0<gc(3,t) and (t<15 or gc(4,t)==0) for t in range(21)) #pos
def gt(t:Nat)->Real:
    return 1/(4*ge(2,t))
@table(21)
def gw(t:Nat)->Real:
    return gc(2,t)*sqrt(gt(t)/pi)**3
@table(4,3,128,128,21)
def PhT(g:Nat,d:Nat,i:Nat,j:Nat,t:Nat)->Real:
    return Ph(gt(t),cut(g,d,i)-cut(g,d,j))
def niv()->Nat: ...
@table(4,3,niv(),niv(),21)
def av2(g:Nat,d:Nat,I:Nat,J:Nat,t:Nat)->Real:
    return PhT(g,d,ends(g,d,I,1),ends(g,d,J,0),t)-PhT(g,d,ends(g,d,I,0),ends(g,d,J,0),t)-PhT(g,d,ends(g,d,I,1),ends(g,d,J,1),t)+PhT(g,d,ends(g,d,I,0),ends(g,d,J,1),t)
@table(4,3,niv(),110)
def av1(g:Nat,d:Nat,I:Nat,j:Nat)->Real:
    c=cf(g,d)
    return nm(c,j)*(anti(dg(c,j),ex(c,j),cut(g,d,ends(g,d,I,1))-cen(c,j))-anti(dg(c,j),ex(c,j),cut(g,d,ends(g,d,I,0))-cen(c,j)))
@table(4,4000,388)
def Xp(g:Nat,i:Nat,a:Nat)->Real:
    return prod(av1(g,d,iv(g,nI(g)+i,d),idx(g,a,d)) for d in range(3))
def guess28(x:Real)->Nat: # hint
    return bs(28,0,134217728,x+134217728.49)
def accept28(x:Real,q:Nat)->Nat:
    return q if abs(x-sv(q))<=1 else 268435457
def q28(x:Real)->Nat:
    return accept28(x,guess28(x))
assert all(a<min(p+2,388) or Cp(g,p,a)==0 for g in range(4) for p in range(388) for a in range(388)) #Cp
@table(4,4000,388)
def Xq(g:Nat,i:Nat,p:Nat)->Nat:
    return q28(16777216*(ww(g,i)*sum(Cp(g,p,a)*Xp(g,i,a) for a in range(min(p+2,388)))))
assert all(Xq(g,i,p)<=268435456 for g in range(4) for i in range(nI(g)+1) for p in range(388)) #Xq
def XX(g:Nat,i:Nat,j:Nat)->Real:
    return real(sum(sm(Xq(g,i,p),Xq(g,j,p)) for p in range(388)))-real(388)*18014398509481984
def Gcell(g:Nat,i:Nat,j:Nat)->Real:
    a=iv(g,nI(g)+i,0)
    b=iv(g,nI(g)+i,1)
    c=iv(g,nI(g)+i,2)
    p=iv(g,nI(g)+j,0)
    q=iv(g,nI(g)+j,1)
    r=iv(g,nI(g)+j,2)
    return ww(g,i)*ww(g,j)*(sum(gw(t)*(av2(g,0,a,p,t)*av2(g,1,b,q,t)*av2(g,2,c,r,t)) for t in range(21))+(0.0000000003*vol(g,i) if i==j else 0))
def Mcell(g:Nat,i:Nat,j:Nat)->Real:
    return (0.688-th2(g))*dl(i,j)-Gcell(g,i,j)+0.99998/281474976710656*XX(g,i,j)
assert all(psd(nI(g)+1,lambda i,j:wt(i,j)*Mcell(g,i,j) if j<i+1 else 0) for g in range(4)) #cell

# ---------- A matrix ht below the screened one-electron operator ----------
def uA(u:Nat)->Nat:
    return 2*(u//21)+u%21//15
def ui(u:Nat)->Nat:
    return u%21%15
@table(42)
def uc(u:Nat)->Real:
    return gc(uA(u)%2,ui(u))
def uid(g:Nat,u:Nat,d:Nat)->Nat: ...
def ue(c:Nat,j:Nat)->Real: ...
def un(c:Nat,j:Nat)->Nat: ...
assert all(gc(1,6+i)==0 for i in range(9)) #gcH
assert all(uid(g,u,d)<nu(cf(g,d)) and nu(cf(g,d))<=42 and ue(cf(g,d),uid(g,u,d))==ge(uA(u)%2,ui(u)) and un(cf(g,d),uid(g,u,d))==Rn(g,uA(u),d) for g in range(4) for u in range(42) for d in range(3)) #uid
@table(4,3,110,110,4,21)
def T1(g:Nat,d:Nat,i:Nat,j:Nat,A:Nat,k:Nat)->Real:
    return BW(cf(g,d),i,0,j,0,ge(A%2,k),RR(g,A,d),0,0,0) if i<nj(cf(g,d)) and j<nj(cf(g,d)) else 0
@table(4,388,388)
def HH(g:Nat,a:Nat,b:Nat)->Real:
    return KK(g,a,b)-sum(hc(A,k)*prod(T1(g,d,idx(g,a,d),idx(g,b,d),A,k) for d in range(3)) for A in range(4) for k in range(21))
@table(9,110,2,110,42,3)
def T3(c:Nat,i:Nat,f:Nat,j:Nat,u:Nat,k:Nat)->Real:
    return BW(c,i,f,j,0,0,0,ue(c,u),co(un(c,u)),2*k) if i<nj(c) and j<nj(c) and u<nu(c) else 0
def T4f(c:Nat,r:Nat,s:Nat,k:Nat)->Real:
    return BW(c,tr1(r),0,tr2(r),0,ue(c,tr1(s)),co(un(c,tr1(s))),ue(c,tr2(s)),co(un(c,tr2(s))),2*k) if tr1(r)<nj(c) and tr1(s)<nu(c) else 0
@table(6105,903,3)
def T4y(r:Nat,s:Nat,k:Nat)->Real:
    return T4f(8,r,s,k)
@table(8,2346,378,3)
def T4x(c:Nat,r:Nat,s:Nat,k:Nat)->Real:
    return T4f(c,r,s,k)
om0=0.006+0.055*1.88320729**2
om1=0.11*1.88320729
def mix(a:Real,b:Real,c:Real,p:Real,q:Real,r:Real,x:Real,y:Real,z:Real)->Real:
    return a*x*(om0*p-om1*q+0.055*r)+(b*x+a*y)*(0.5*p+0.03*q)+p*(0.006*(c*x+a*z)+0.012*b*y)
def mix4(g:Nat,a:Nat,b:Nat,c:Nat,p:Nat,q:Nat,r:Nat)->Real:
    return mix(T4x(cf(g,0),a,p,0),T4x(cf(g,0),a,p,1),T4x(cf(g,0),a,p,2),T4y(b,q,0),T4y(b,q,1),T4y(b,q,2),T4x(cf(g,2),c,r,0),T4x(cf(g,2),c,r,1),T4x(cf(g,2),c,r,2))
@table(4,388,388,3)
def row(g:Nat,a:Nat,b:Nat,d:Nat)->Nat:
    return tri(idx(g,a,d),idx(g,b,d))
@table(4,42,42,3)
def col(g:Nat,u:Nat,v:Nat,d:Nat)->Nat:
    return tri(uid(g,u,d),uid(g,v,d))
@table(42,42)
def ucc(u:Nat,v:Nat)->Real:
    return wt(u,v)*uc(u)*uc(v)
def UU(g:Nat,a:Nat,b:Nat)->Real:
    return sum(ucc(u,v)*mix4(g,row(g,a,b,0),row(g,a,b,1),row(g,a,b,2),col(g,u,v,0),col(g,u,v,1),col(g,u,v,2)) for u in range(42) for v in range(u+1))
def PU(g:Nat,a:Nat,s:Nat,b:Nat)->Real:
    def f(u:Nat,d:Nat,k:Nat)->Real:
        return T3(cf(g,d),idx(g,a,d),fl(s,d),idx(g,b,d),uid(g,u,d),k)
    return sum(uc(u)*mix(f(u,0,0),f(u,0,1),f(u,0,2),f(u,1,0),f(u,1,1),f(u,1,2),f(u,2,0),f(u,2,1),f(u,2,2)) for u in range(42))
def PP(g:Nat,a:Nat,s:Nat,b:Nat,t:Nat)->Real:
    def f(d:Nat,k:Nat)->Real:
        return T2(cf(g,d),idx(g,a,d),fl(s,d),idx(g,b,d),fl(t,d),k)
    return mix(f(0,0),f(0,1),f(0,2),f(1,0),f(1,1),f(1,2),f(2,0),f(2,1),f(2,2))
@table(4,1022,1022)
def Om(g:Nat,i:Nat,j:Nat)->Real:
    a=i%388
    b=j%388
    return 0 if i<j else wt(i,j)*(UU(g,a,b) if i<388 else (sum(kc(s)*PU(g,a,s,b) for s in range(4)) if j<388 else sum(kc(s)*sum(kc(t)*PP(g,a,s,b,t) for t in range(4)) for s in range(4))) if i<776 else PU(g,a,3,b) if j<388 else sum(kc(t)*PP(g,a,3,b,t) for t in range(4)) if j<776 else PP(g,a,3,b,3))
def Eq(k:Nat,g:Nat,i:Nat,j:Nat)->Nat: ...
def Ers(g:Nat,i:Nat)->Real: ...
def Ecs(g:Nat,j:Nat)->Real: ...
def htd(g:Nat,p:Nat,q:Nat)->Real: ...
def zig(n:Nat)->Real: # hint
    return pm(n)*((n+1)//2)
def zag(n:Nat,s:Nat)->Nat: # hint
    return 134217728+n//2*s if n%2==0 else 134217728-(n+1)//2*s
@table(4,634,880)
def EE(g:Nat,j:Nat,i:Nat)->Real: # hint
    return zig(sum(Eq(k,g,i,j//2)*256**k for k in range(5)))*Ers(g,i)*Ecs(g,j) if i%2==j%2 else 0
@table(4,246,246)
def ht(g:Nat,p:Nat,q:Nat)->Real: # hint
    return htd(g,max(p,q),min(p,q)//2) if p%2==q%2 else 0
@table(4,634,388)
def Tc(g:Nat,j:Nat,a:Nat)->Real:
    return Cp(g,j,a) if j<388 else 0
@table(4,634,1022)
def Tm(g:Nat,j:Nat,i:Nat)->Real:
    return Tc(g,j,i) if i<388 else sum(EE(g,j,p)*Cp(g,p,i%388) for p in range(388)) if i<776 else sum(EE(g,j,388+p)*CC(g,p,i%388) for p in range(246))
@table(4,634,246)
def Te(g:Nat,j:Nat,a:Nat)->Real:
    return sum(EE(g,j,634+p)*CC(g,p,a) for p in range(246))
@table(4,634,246)
def Ta(g:Nat,j:Nat,p:Nat)->Real:
    return sum(Cp(g,j,a)*SC(g,a,p) for a in range(388)) if j<388 else dl(j,388+p)
@table(9,110,110,21)
def TG(c:Nat,i:Nat,j:Nat,t:Nat)->Real:
    return Two(c,1275+i,1275+j,gt(t))
@table(4,246,388)
def SP(g:Nat,a:Nat,p:Nat)->Real:
    return sum(Cp(g,p,b)*SS(g,a,b) for b in range(388))
@table(4,246,246)
def Gr(g:Nat,a:Nat,b:Nat)->Real:
    return sum(gw(t)*prod(TG(cf(g,d),idx(g,a,d),idx(g,b,d),t) for d in range(3)) for t in range(21))+0.0000000003*SS(g,a,b)-sum(SP(g,a,p)*SP(g,b,p) for p in range(388))
@table(4,634,1022)
def OT(g:Nat,j:Nat,a:Nat)->Real:
    return sum(Om(g,a,b)*Tm(g,j,b) for b in range(a+1))
@table(4,388,388)
def HT(g:Nat,j:Nat,a:Nat)->Real:
    return sum(HH(g,a,b)*Cp(g,j,b) for b in range(388))
@table(4,634,246)
def GT(g:Nat,j:Nat,a:Nat)->Real:
    return sum(Gr(g,a,b)*Te(g,j,b) for b in range(246))
@table(4,634,246)
def AT(g:Nat,j:Nat,a:Nat)->Real:
    return sum(ht(g,a,b)*Ta(g,j,b) for b in range(246))
def Q1(g:Nat,i:Nat,j:Nat)->Real:
    return (sum(Cp(g,i,a)*HT(g,j,a) for a in range(388)) if j<388 else 0) if i<388 else 2*(EE(g,j,i)+EE(g,j,246+i))
assert all(psd(634,lambda i,j:Q1(g,i,j)-sum(Tm(g,i,a)*OT(g,j,a) for a in range(1022))-sum(Te(g,i,a)*GT(g,j,a) for a in range(246))/th2(g)-sum(Ta(g,i,a)*AT(g,j,a) for a in range(246))) for g in range(4)) #one

# ---------- The long-range kernel: 76 fluctuation modes and one classical mode ----------
def zid(g:Nat,z:Nat,d:Nat)->Nat: ...
def ze(g:Nat,d:Nat,j:Nat)->Real: ...
def zp(g:Nat,d:Nat,j:Nat)->Real: ...
def be(g:Nat,z:Nat)->Real: ...
def Qt(g:Nat,t:Nat,z:Nat,k:Nat)->Real: ...
assert all(zid(g,z,d)<16 and ze(g,d,zid(g,z,d))==be(g,z) and 0<be(g,z) for g in range(4) for z in range(76) for d in range(3)) #zid
def zl(z:Nat)->Nat:
    return 5+(z+2)%3
def oz(g:Nat,z:Nat,d:Nat)->Real:
    return zp(g,d,zid(g,z,d)) if z<76 else RR(g,(2*z+1)//3-51,d)
def ob(g:Nat,t:Nat,z:Nat)->Real:
    return (be(g,z) if 0.52*be(g,z)<ge(3,t) else ge(3,t)) if z<76 else ge(zl(z),t)
def oq(g:Nat,t:Nat,z:Nat,k:Nat)->Real:
    return (Qt(g,t,z,k) if k<76 else 0) if z<76 else (0 if k<76 else gc(zl(z),t))
assert all(0<ob(g,t,z) and ob(g,t,z)<2*ge(3,t) for g in range(4) for t in range(21) for z in range(82)) #ob
assert all(0.52*be(g,z)<ge(3,t) or Qt(g,t,z,k)==0 for g in range(4) for t in range(21) for z in range(76) for k in range(76)) #Qt
def rk(t:Real,a:Real,b:Real,z:Real)->Real:
    return sqrt(t*(1/(1/a+1/b-1/t))/(a*b))**3*exp(-(1/(1/a+1/b-1/t))*z)
@table(4,21,82,82)
def RK(g:Nat,t:Nat,z:Nat,y:Nat)->Real:
    return rk(ge(3,t),ob(g,t,z),ob(g,t,y),sum((oz(g,z,d)-oz(g,y,d))**2 for d in range(3)))
@table(4,21,82,77)
def RQ(g:Nat,t:Nat,z:Nat,k:Nat)->Real:
    return sum(RK(g,t,z,y)*oq(g,t,y,k) for y in range(82))
@table(4,77,77)
def OW(g:Nat,j:Nat,k:Nat)->Real:
    return sum(sum(oq(g,t,z,j)*RQ(g,t,z,k) for z in range(82))/gc(3,t) for t in range(21))
assert all(psd(76,lambda i,j:dl(i,j)-OW(g,i,j)) for g in range(4)) #OW
@table(4,76,76)
def QQ(g:Nat,z:Nat,k:Nat)->Real:
    return sum(Qt(g,t,z,k) for t in range(21))
def yd(b:Nat,g:Nat,q:Nat,p:Nat,k:Nat)->Nat: ...
@table(4,246,26,76)
def yq(g:Nat,p:Nat,q:Nat,k:Nat)->Nat: # hint
    return zag(yd(0,g,q,p,k)+256*yd(1,g,q,p,k),8192)
@table(4,246,26,76)
def yv(g:Nat,p:Nat,q:Nat,k:Nat)->Real:
    return sv(yq(g,p,q,k))/134217728
assert all(sv(yq(g,p,q,k))==-sv(yq(g,q,p,k)) for g in range(4) for p in range(26) for q in range(26) for k in range(76)) #yq
@table(4,246,26,76)
def Yz(g:Nat,p:Nat,q:Nat,z:Nat)->Real:
    return sum(QQ(g,z,k)*yv(g,p,q,k) for k in range(76))
@table(4,26,76,246)
def uu(g:Nat,q:Nat,z:Nat,b:Nat)->Real:
    return sum(Yz(g,p,q,z)*CC(g,p,b) for p in range(246))
@table(4,3,16,110,110)
def TF(g:Nat,d:Nat,z:Nat,i:Nat,j:Nat)->Real:
    return BW(cf(g,d),i,0,j,0,ze(g,d,z),zp(g,d,z),0,0,0)
@table(4,76,246,246)
def Fz(g:Nat,z:Nat,a:Nat,b:Nat)->Real:
    return prod(TF(g,d,zid(g,z,d),idx(g,a,d),idx(g,b,d)) for d in range(3))
@table(4,246,26,76)
def FL(g:Nat,a:Nat,q:Nat,z:Nat)->Real:
    return sum(CC(g,q,b)*Fz(g,z,a,b) for b in range(246))
@table(4,246,246)
def fz(g:Nat,q:Nat,a:Nat)->Real:
    return sum(uu(g,q,z,b)*Fz(g,z,a,b) for z in range(76) for b in range(246)) if q<26 else -sum(Yz(g,q,p,z)*FL(g,a,p,z) for p in range(26) for z in range(76))
@table(4,246,246)
def fy(g:Nat,p:Nat,q:Nat)->Real:
    return sum(CC(g,p,a)*fz(g,q,a) for a in range(246))
@table(4,26,76,246)
def uq(g:Nat,q:Nat,z:Nat,b:Nat)->Nat:
    return qz(uu(g,q,z,b)/2)
def nz(g:Nat,d:Nat)->Nat: ...
def nb(c:Nat)->Nat: ...
assert all(all(zid(g,z,d)<nz(g,d) for z in range(76)) and all(idx(g,a,d)<nb(cf(g,d)) and idx(g,a,d)<76 for a in range(246)) for g in range(4) for d in range(3)) #nz
@table(4,3,136,2926)
def TO(g:Nat,d:Nat,s:Nat,r:Nat)->Nat:
    return qz(BW(cf(g,d),tr1(r),0,tr2(r),0,ze(g,d,tr1(s)),zp(g,d,tr1(s)),ze(g,d,tr2(s)),zp(g,d,tr2(s)),0)) if tr1(r)<nb(cf(g,d)) and tr1(s)<nz(g,d) else 0
assert all(uq(g,q,z,b)<=4611686018427387904 for g in range(4) for q in range(26) for z in range(76) for b in range(246)) #uq
assert all(TO(g,d,s,r)<=4611686018427387904 for g in range(4) for d in range(3) for s in range(136) for r in range(2926)) #TO
def O4f(g:Nat,z:Nat,y:Nat,a:Nat,b:Nat)->Nat:
    def f(d:Nat)->Nat:
        return TO(g,d,tri(zid(g,z,d),zid(g,y,d)),row(g,a,b,d))
    return fm(fm(f(0),f(1)),f(2))
@table(4,2926,30381)
def O4(g:Nat,s:Nat,r:Nat)->Nat:
    return O4f(g,tr1(s),tr2(s),tr1(r),tr2(r))
def Ou1(g:Nat,s:Nat,a:Nat,q:Nat,y:Nat)->Real:
    return real(sum(fm(O4(g,s,tri(a,b)),uq(g,q,y,b))//256 for b in range(246)))/9007199254740992-246
@table(4,76,26,246)
def Ou(g:Nat,z:Nat,q:Nat,a:Nat)->Real:
    return sum(wt(z,y)*(2*Ou1(g,tri(z,y),a,q,y)) for y in range(z+1))
assert all(sum(abs(uu(g,p,z,a)) for z in range(76) for a in range(246))<=2000 for g in range(4) for p in range(26)) #u1
@table(4,26,26)
def ZZ(g:Nat,p:Nat,q:Nat)->Real:
    return sum(uu(g,p,z,a)*Ou(g,z,q,a) for z in range(76) for a in range(246))+0.000001*dl(p,q)-sum(fy(g,a,p)*fy(g,a,q) for a in range(246))

# ---------- The short-range kernel: 702 symmetry-adapted pair functions and their Gram matrix in m ----------
@table(9,813450,15)
def ET(c:Nat,r:Nat,t:Nat)->Nat:
    return qz(Two(c,tr1(r),tr2(r),ge(4,t))) if tr1(r)<tri(na(c),0) else 0
@table(15)
def mq(t:Nat)->Nat:
    return qz(gc(4,t)/1024)
assert all(ET(c,r,t)<=4611686018427387904 and mq(t)<=4611686018427387904 for c in range(9) for r in range(813450) for t in range(15)) #ET
def eri(g:Nat,a:Nat,b:Nat,c:Nat,d:Nat)->Nat:
    x=tri(row(g,a,c,0),row(g,b,d,0))
    y=tri(row(g,a,c,1),row(g,b,d,1))
    z=tri(row(g,a,c,2),row(g,b,d,2))
    return 144115188075855872+sum(fm(fm(mq(t),ET(cf(g,0),x,t)),fm(ET(cf(g,1),y,t),ET(cf(g,2),z,t)))//16 for t in range(15))
def pa(P:Nat)->Nat: ...
def pb(P:Nat)->Nat: ...
def pos(a:Nat,b:Nat)->Nat: ...
assert all(pa(P)<105 and pb(P)<210 and pos(pa(P),pb(P))==P for P in range(5000)) #pa
assert all(5000<=pos(a,b) or (pa(pos(a,b))==a and pb(pos(a,b))==b) for a in range(105) for b in range(210)) #pb
def Mhf(g:Nat,h:Nat,P:Nat,Q:Nat)->Nat:
    c=2*pa(Q) if h%2==0 else pb(Q)
    d=pb(Q) if h%2==0 else 2*pa(Q)
    return eri(g,2*pa(P),pb(P),c,d) if h<2 else fs(sg(g,c)+sg(g,d),eri(g,2*pa(P),pb(P),mate(c),mate(d)))
@table(4,210,250,250,4)
def Mh(g:Nat,s:Nat,i:Nat,j:Nat,h:Nat)->Nat:
    return Mhf(g,h,250*tr2(s)+i,250*tr1(s)+j)
@table(16,210,250,250)
def Mk(n:Nat,s:Nat,i:Nat,j:Nat)->Nat:
    return 0+sum(fs(n*h+n//2*(h//2),Mh(n//4,s,i,j,h))//4 for h in range(4))
def ln(g:Nat,w:Nat,I:Nat)->Nat: ...
def xd(b:Nat,g:Nat,w:Nat,I:Nat,P:Nat)->Nat: ...
def xI(g:Nat,w:Nat,I:Nat)->Nat: ...
def xP(g:Nat,k:Nat,P:Nat)->Nat: ...
assert all(ln(g,w,I)<=20 for g in range(4) for w in range(2) for I in range(351)) #ln
def blk(w:Nat,I:Nat)->Nat:
    return w+2*((tr1(I)+tr2(I))%2)
def xh(g:Nat,w:Nat,I:Nat,P:Nat)->Nat: # hint
    return zag(xd(0,g,w,I,P)+256*xd(1,g,w,I,P)+65536*xd(2,g,w,I,P),xI(g,w,I)*xP(g,blk(w,I),P))
@table(4,2,351,5000)
def xq(g:Nat,w:Nat,I:Nat,P:Nat)->Nat:
    return xh(g,w,I,P) if P<250*ln(g,w,I) else 134217728
@table(4,2,351,5000)
def xv(g:Nat,w:Nat,I:Nat,P:Nat)->Real:
    return sv(xq(g,w,I,P))/16777216
def top(a:Nat)->Nat:
    return (8589934592+a)//17179869184
def bot(a:Nat)->Nat:
    return (8589934592+a)//64%268435456
def Mx1(g:Nat,w:Nat,I:Nat,n:Nat,s:Nat,i:Nat,c:Nat)->Real:
    return 268435456*(real(sum(sm(top(Mk(n,s,i,j)),xq(g,w,I,250*c+j)) for j in range(250)))-real(250)*18014398509481984)+(real(sum(sm(bot(Mk(n,s,i,j)),xq(g,w,I,250*c+j)) for j in range(250)))-real(250)*18014398509481984)
@table(4,2,20,351,250)
def Mx(g:Nat,w:Nat,b:Nat,I:Nat,i:Nat)->Real:
    return sum(wt(c,b)*Mx1(g,w,I,4*g+blk(w,I),tri(c,b),i,c) if b<c+1 else 0 for c in range(ln(g,w,I)))/2305843009213693952+0.000001*xv(g,w,I,250*b+i)
@table(4,2,351,351)
def GG(g:Nat,w:Nat,I:Nat,J:Nat)->Real:
    return sum(xv(g,w,I,250*b+i)*Mx(g,w,b,J,i) for b in range(ln(g,w,I)) for i in range(250)) if blk(w,I)==blk(w,J) else 0
def sn(w:Nat,q:Nat,r:Nat)->Real:
    return pm(w) if q<r else 1
def Gm(g:Nat,p:Nat,q:Nat,r:Nat,s:Nat)->Real:
    return sum(sn(w,p,q)*sn(w,r,s)*GG(g,w,tri(p,q),tri(r,s)) for w in range(2))
def SJ(g:Nat,j:Nat,a:Nat,p:Nat)->Real:
    return SC(g,a,p) if j==0 else pm(p)*pm(sg(g,a))*SC(g,mate(a),p)
@table(4,246,210)
def Sq(g:Nat,p:Nat,a:Nat)->Nat:
    return qz(SC(g,a,p))
assert all(Sq(g,p,a)<=4611686018427387904 and Sq(g,p,a)==qz(SJ(g,j,a,p)) for g in range(4) for p in range(246) for a in range(210) for j in range(2)) #Sq
@table(4,2,351,105,210)
def Xd(g:Nat,w:Nat,I:Nat,a:Nat,b:Nat)->Nat:
    return 17179869184*min(xq(g,w,I,pos(a,b)) if pos(a,b)<5000 else 134217728,268435456)
assert all(pb(P)<2*pa(P)+2 for P in range(5000)) #pab
@table(4,2,351,246,105)
def H1(g:Nat,w:Nat,I:Nat,q:Nat,a:Nat)->Nat:
    return 9007199254740992*(254-2*a)+sum(fm(Xd(g,w,I,a,b),Sq(g,q,b))//256 for b in range(2*a+2))
@table(4,2,351,246,123)
def H2(g:Nat,w:Nat,I:Nat,q:Nat,k:Nat)->Nat:
    p=2*k+(q+tr1(I)+tr2(I))%2
    return 1360087087465889792+sum(fm(Sq(g,p,2*a),H1(g,w,I,q,a))//256 for a in range(105))
def Gt(g:Nat,a:Nat,b:Nat,q:Nat,r:Nat)->Real:
    return 1048576*sum(sn(w,q,r)*(vl(H2(g,w,tri(q,r),b,a//2))+pm(w)*vl(H2(g,w,tri(q,r),a,b//2))) for w in range(2)) if (a+b+q+r)%2==0 else 0

# ---------- The sum of squares, with 26 low orbitals and 220 high ones ----------
@table(4,351,246,246)
def YT(g:Nat,I:Nat,a:Nat,b:Nat)->Nat:
    q=tr1(I)
    r=tr2(I)
    return sum(sm(yq(g,a,q,k),yq(g,b,r,k)) for k in range(76))
def YN(g:Nat,a:Nat,b:Nat,q:Nat,r:Nat)->Nat:
    return YT(g,tri(q,r),b,a) if q<r else YT(g,tri(q,r),a,b)
def YY(g:Nat,a:Nat,b:Nat,q:Nat,r:Nat)->Real:
    return YN(g,a,b,q,r)/18014398509481984-76
def Gn(g:Nat,a:Nat,b:Nat,q:Nat,r:Nat)->Nat: # hint: 2^42 (4 + Gt + YY)
    s=1 if q<r else 0
    return 2*(H2(g,0,tri(q,r),b,a//2)+H2(g,0,tri(q,r),a,b//2)+fs(s,H2(g,1,tri(q,r),b,a//2))+fs(s+1,H2(g,1,tri(q,r),a,b//2))+8796093022208-9223372036854775808)+YN(g,a,b,q,r)//4096-334251534843904
def Ad(g:Nat,s:Nat,k:Nat)->Real: ...
def Fd(g:Nat,x:Nat,k:Nat)->Nat: ...
def dd(g:Nat,x:Nat)->Nat: ...
def thn(g:Nat,x:Nat,y:Nat)->Nat: ...
def td(b:Nat,g:Nat,i:Nat,k:Nat)->Nat: ...
def ts(g:Nat,i:Nat)->Nat: ...
def ed(g:Nat,i:Nat,k:Nat)->Nat: ...
def ws(g:Nat,i:Nat)->Real: ...
@table(166568)
def wc(i:Nat)->Nat: # hint
    return i//676+i//26+i if i<17576 else i if i<17848 else (i-17848)//5720+(i-17848)//220+i
@table(4,17576,110)
def GL(g:Nat,i:Nat,k:Nat)->Real: # hint
    return Gn(g,26+2*k+wc(i)%2,i//676,i//26%26,i%26)/4398046511104-4
def WH(g:Nat,x:Nat,i:Nat)->Nat: # hint
    v=dd(g,x)*268435456//thn(g,x,i%220)
    return (Gn(g,26+x,26+i%220,i//5720,i//220%26)*262144+v//2+v-4611686018427387904%v)//v+134217727-4611686018427387904//v
@table(4,166568,147)
def WW(g:Nat,i:Nat,k:Nat)->Nat: # hint
    s=2*k+wc(i)%2
    return (guess28(sum(Ad(g,s,j)*GL(g,i,j) for j in range(k+1))/ws(g,i)) if k<110 else zag(td(0,g,i,k-110)+256*td(1,g,i,k-110),ts(g,i))) if i<17576 else ed(g,i-17576,k) if i<17628 else 134217728 if 110<=k else Fd(g,i-17628,k) if i<17848 else WH(g,s,i-17848)
def Cor(g:Nat,n:Nat,i:Nat,j:Nat)->Real:
    return ws(g,i)*ws(g,j)*(real(sum(sm(WW(g,i,k),WW(g,j,k)) for k in range(n)))-real(n)*18014398509481984) if wc(i)%2==wc(j)%2 else 0
def Wv(g:Nat,i:Nat,s:Nat)->Real:
    return ws(g,i)*sv(WW(g,i,s//2)) if wc(i)%2==s%2 else 0
def it(p:Nat,q:Nat,r:Nat)->Nat:
    return 676*p+26*q+r
def ie(p:Nat)->Nat:
    return 17576+p
def ik(p:Nat)->Nat:
    return 17602+p
def iF(x:Nat)->Nat:
    return 17628+x
def ih(y:Nat,q:Nat,r:Nat)->Nat:
    return 17848+5720*q+220*r+y
def DD(g:Nat,x:Nat)->Real:
    return dd(g,x)/4096
def Gh(g:Nat,x:Nat,y:Nat,q:Nat,r:Nat)->Real:
    return DD(g,x)*Wv(g,ih(y,q,r),x)
def Gl(g:Nat,x:Nat,p:Nat,q:Nat,r:Nat)->Real:
    return Cor(g,147,iF(x),it(p,q,r))
def Ge(g:Nat,a:Nat,b:Nat,q:Nat,r:Nat)->Real:
    return (Gt(g,a,b,q,r) if b<26 else Gl(g,b-26,a,r,q)-YY(g,a,b,q,r)) if a<26 else (Gl(g,a-26,b,q,r) if b<26 else Gh(g,a-26,b-26,q,r)+Gh(g,b-26,a-26,r,q))-YY(g,a,b,q,r)
@table(4,26,26)
def res(g:Nat,q:Nat,r:Nat)->Real:
    return sum((abs(Gt(g,a,b,q,r)-Ge(g,a,b,q,r))+0.000000001)**2 for a in range(246) for b in range(246))
def rho(g:Nat)->Real:
    return sqrt(sum(res(g,q,r) for q in range(26) for r in range(26)))
def iy(g:Nat,q:Nat)->Real: ...
def iw(g:Nat,q:Nat,r:Nat)->Real: ...
assert all(all(0<iy(g,q) for q in range(26)) and sum(1/iy(g,q) for q in range(26))<=1 for g in range(4)) #iy
assert all(all(0<iw(g,q,r) for q in range(26)) and sum(1/iw(g,q,r) for q in range(26))<=1 for g in range(4) for r in range(26)) #iw
def sQ(g:Nat,p:Nat,q:Nat,i:Nat)->Real: ...
def sA(g:Nat,p:Nat,q:Nat,i:Nat)->Real: ...
def sB(g:Nat,p:Nat,q:Nat,i:Nat)->Real: ...
def sa(g:Nat,i:Nat)->Real: ...
def sN(g:Nat,p:Nat,q:Nat)->Real: ...
def sT(g:Nat)->Real: ...
@table(4,26,26,26,26)
def R2(g:Nat,p:Nat,q:Nat,r:Nat,s:Nat)->Real:
    t=sum(Cor(g,147,it(a,p,q),it(a,r,s))-Cor(g,147,it(p,s,a),it(r,q,a))+2*Cor(g,147,it(p,a,r),it(s,a,q))-2*Cor(g,147,it(p,r,a),it(s,a,q)) for a in range(26))+2*Cor(g,147,ie(p),it(q,r,s))-2*Cor(g,147,ik(p),it(q,r,s))
    h=sum(Cor(g,110,ih(y,p,q),ih(y,r,s)) for y in range(220))
    f=sum(sQ(g,p,q,i)*sQ(g,r,s,i)+sA(g,p,r,i)*sA(g,s,q,i)-sB(g,p,r,i)*sB(g,s,q,i)/2-sB(g,p,s,i)*sB(g,r,q,i) for i in range(64))
    return Gt(g,p,q,r,s)+YY(g,p,q,r,s)/2-Gm(g,p,q,r,s)/2-t-h-f
def RLL(g:Nat,p:Nat,s:Nat)->Real:
    t=sum(2*Cor(g,147,it(p,q,r),it(s,q,r))-Cor(g,147,it(p,q,r),it(s,r,q)) for q in range(26) for r in range(26))+Cor(g,147,ie(p),ie(s))-Cor(g,147,ik(p),ik(s))+sum(4*Cor(g,147,ik(a),it(p,a,s))-2*Cor(g,147,ik(a),it(p,s,a)) for a in range(26))
    f=sum(2*sa(g,i)*sA(g,p,s,i)+sum(sA(g,p,q,i)*sA(g,s,q,i)+3/2*sB(g,p,q,i)*sB(g,s,q,i)-2*sQ(g,p,q,i)*sQ(g,s,q,i)-2*sQ(g,q,p,i)*sQ(g,q,s,i)+2*sQ(g,p,q,i)*sQ(g,q,s,i) for q in range(26)) for i in range(64))
    return t+f+10*ZZ(g,p,s)+sum(YY(g,a,a,p,s) for a in range(246))/2+dl(p,s)*sum(2*abs(sN(g,p,q)) for q in range(26))
def RHH(g:Nat,x:Nat,y:Nat)->Real:
    h=sum((3*iw(g,q,r)+4*iw(g,r,q)-2)*Cor(g,110,ih(x,q,r),ih(y,q,r))-(2*iw(g,q,r)+2*iw(g,r,q)-1)*Cor(g,110,ih(x,q,r),ih(y,r,q)) for q in range(26) for r in range(26))
    return h+sum(((2+10*w0)*iy(g,q)-1/2)*YY(g,26+x,26+y,q,q) for q in range(26))+Cor(g,147,iF(x),iF(y))+dl(x,y)*(DD(g,x)*DD(g,x))
def RS(g:Nat,p:Nat,q:Nat)->Real:
    return (RLL(g,p,q) if q<26 else 0) if p<26 else 2*Cor(g,147,iF(p-26),ie(q))+sum(YY(g,p,q,a,a) for a in range(26)) if q<26 else wt(p-26,q-26)*RHH(g,p-26,q-26) if q-26<p-26+1 else 0
@table(4,246,246)
def R1(g:Nat,p:Nat,q:Nat)->Real:
    return ht(g,p,q)+dl(p,q)/20+fy(g,p,q)-RS(g,p,q)
def R0(g:Nat)->Real:
    return 2*sum(Cor(g,147,ik(p),ik(p)) for p in range(26))+sum(sa(g,i)*sa(g,i)+sum(4*sQ(g,p,q,i)*sQ(g,p,q,i)-2*sQ(g,p,q,i)*sQ(g,q,p,i) for p in range(26) for q in range(26)) for i in range(64))
def R2s(g:Nat,p:Nat,q:Nat,r:Nat,s:Nat)->Real:
    return (R2(g,p,q,r,s)+R2(g,q,p,s,r))/2+dl(p,r)*dl(q,s)*((abs(sN(g,p,q))+abs(sN(g,q,p)))/2+abs(sT(g)))
def ZN(A:Nat)->Real:
    return real(8) if A%2==0 else real(1)
def Enn(g:Nat)->Real:
    return sum(ZN(B)*ZN(A)/sqrt(sum((RR(g,B,d)-RR(g,A,d))**2 for d in range(3))) for A in range(4) for B in range(A))
def Eel(g:Nat)->Real:
    return -0.459-18*0.34002-9*w0-OW(g,76,76)/2-R0(g)-306*(show(rho(g))+abs(sT(g)))
def bound(g:Nat)->Real:
    return -154.2175 if g==0 else -154.1199 if g==1 else -154.125 if g==2 else -154.1393
assert all(bound(g)<=show(Eel(g)+Enn(g)) for g in range(4)) #bound
assert all(psd(246,lambda i,j:R1(g,i,j)) for g in range(4)) #R1
assert all(psd(676,lambda i,j:R2s(g,i//26,i%26,j//26,j%26)) for g in range(4)) #R2
```

The certificate's arrays, by value or by size: tr1: 980700; tr2: 980700; gc: 8 × 21; ged: 8 × 21; lam: 2 × 21; pa: 5000; pb: 5000; pos: 105 × 210; niv = 272; nj = [53, 53, 65, 53, 65, 53, 65, 53, 106]; na = [25, 25, 28, 25, 28, 25, 28, 25, 50]; nb = [34, 34, 40, 34, 40, 34, 40, 34, 68]; nu = [21, 21, 27, 21, 27, 21, 27, 21, 42]; cen: 9 × 110; exd: 9 × 110; dg: 9 × 110; nm: 9 × 110; ue: 9 × 42; un: 9 × 42; C0d: 4 × 123 × 246; Cpd: 4 × 194 × 388; th2 = [0.13014393749517517, 0.14681675609653655, 0.15092324625847953, 0.13219775427167035]; Ers: 4 × 880; Ecs: 4 × 634; Eq: 5 × 4 × 880 × 317; htd: 4 × 246 × 123; ln: 4 × 2 × 351; xI: 4 × 2 × 351; xP: 4 × 4 × 5000; xd: 3 × 4 × 2 × 351 × 5000; yd: 2 × 4 × 26 × 246 × 76; dd: 4 × 220; thn: 4 × 220 × 220; iy: 4 × 26; iw: 4 × 26 × 26; Fd: 4 × 220 × 110; Ad: 4 × 220 × 110; be: 4 × 76; Qt: 4 × 21 × 76 × 76; nI = [3815, 3779, 3769, 3847]; ch: 4 × 8000; ci: 4 × 8000; ax: 4 × 4000; idx: 4 × 388 × 3; uid: 4 × 42 × 3; zid: 4 × 76 × 3; nz = [[8, 10, 9], [8, 10, 8], [10, 10, 8], [10, 10, 8]]; ze: 4 × 3 × 16; zp: 4 × 3 × 16; cut: 4 × 3 × 128; ends: 4 × 3 × 400 × 2; iv: 4 × 8000 × 3; sT = [4.229410054030203e-05, 1.8229147165227935e-05, 4.1285010472134494e-05, 4.4583516568160226e-05]; sN: 4 × 26 × 26; td: 2 × 4 × 17576 × 37; ts: 4 × 17576; ed: 4 × 52 × 147; ws: 4 × 166568; sa: 4 × 64; sQ: 4 × 26 × 26 × 64; sA: 4 × 26 × 26 × 64; sB: 4 × 26 × 26 × 64.

The calls to `show` printed:

```text
[7.882305143712564035742621e-6 +/- 2.59e-31]
[-154.2158521178096354489738 +/- 2.64e-23]
[7.945606429405795197466966e-6 +/- 2.24e-31]
[-154.1182467449975553509798 +/- 4.02e-23]
[7.944990002411940986598075e-6 +/- 1.18e-31]
[-154.1233686555797814304651 +/- 2.19e-23]
[7.832136609848219495844171e-6 +/- 3.01e-31]
[-154.1376844218350165090357 +/- 3.47e-23]
```

## Proof

Comments that start with `-->` or `/->` are Lean's own output: what is new in the first goal and its hypotheses before the next tactic, apart from very long entries. In them, … is a subterm that hasn't changed since that goal or hypothesis was last shown.

```lean
set_option maxRecDepth 10000
set_option maxHeartbeats 8000000
set_option autoImplicit false
open MeasureTheory Finset Real
noncomputable section
namespace Numerics
section
/-! ## The numerical facts, by name -/
class HF : Prop where
  out : Facts
lemma F_tri [HF] : (∀ «a» : ℕ, «a» < (1400 : ℕ) → (∀ «b» : ℕ, «b» < (1400 : ℕ) → (((Numerics.«tr1» (Numerics.«tri» «a» «b»)) = (max «a» «b»)) ∧ ((Numerics.«tr2» (Numerics.«tri» «a» «b»)) = (min «a» «b»))))) := HF.out.1
lemma F_zz [HF] : ((1000000000000 : ℝ) ≤ (Numerics.«zz» (150000 : ℕ))) := HF.out.2.1

-- Left out here: 48 repetitive declarations (F_loO, F_loH, F_loG, …, F_R2).
section
open Lean Meta Elab Tactic
def isS (e : Expr) : Bool := e.isAppOfArity ``Finset.sum 5
def parseS : Nat → Expr → List (Expr × Expr) × Expr
  | 0, e => ([], e)
  | n+1, e => if isS e then
      let ty := e.getArg! 0
      let b := ((e.appArg!.liftLooseBVars 0 1).app (.bvar 0)).headBeta
      let r := parseS n b
      ((e.appFn!, ty) :: r.1, r.2) else ([], e)
def factorsS : Nat → Expr → List Expr
  | 0, e => [e]
  | n+1, e => if e.isAppOfArity ``HMul.hMul 6 then factorsS n e.appFn!.appArg! ++ factorsS n e.appArg! else [e]
def atomsS : Expr → List Expr
  | .app f a => if isS (.app f a) then [.app f a] else atomsS f ++ atomsS a
  | .mdata _ e => atomsS e
  | .forallE _ a b _ => atomsS a ++ atomsS b
  | _ => []
def mixS (a b : UInt64) : UInt64 :=
  let z := a * 0x9e3779b97f4a7c15 + b
  let z := (z ^^^ (z >>> 30)) * 0xbf58476d1ce4e5b9
  let z := (z ^^^ (z >>> 27)) * 0x94d049bb133111eb
  z ^^^ (z >>> 31)
def keyS (f : Nat → Nat) : Expr → UInt64
  | .app a b => mixS (keyS f a) (if [`Numerics.an, `Numerics.cr, `Numerics.ta, `Numerics.tb, `Numerics.ev, `Numerics.mulF, `Numerics.ga, `Numerics.Ga, `Numerics.Yv, `Numerics.sl, `Numerics.γ, `Numerics.Γ].any a.isConstOf || (a.isAppOf ``Inner.inner && a.getAppNumArgs < 3) || (a.isAppOf ``DFunLike.coe && a.getAppNumArgs < 4) then 3 else if b.hasLooseBVars || b.hasFVar || b.isAppOf ``OfNat.ofNat || b.isLit then keyS f b + 7 else 3)
  | .mdata _ e => keyS f e
  | .const n _ => n.hash
  | .lam _ _ b _ => mixS 13 (keyS (fun i => if i = 0 then 100 else f (i-1) + 1000) b)
  | .bvar i => mixS 11 (f i).toUInt64
  | e => e.hash
def pullS : Nat → TacticM Term
  | 0 => `(rfl)
  | n+1 => do `(Eq.trans (Finset.sum_congr rfl fun _ _ => $(← pullS n)) Finset.sum_comm)
def canonS (e : Expr) : TacticM (Option Expr) := do
  let (bs, b) := parseS 20 e
  let n := bs.length
  let (fs, cs) := (factorsS 40 b).partition (·.hasLooseBVars)
  let ks := ((bs.map (fun b => (keyS id b.1.appArg!).toNat)).eraseDups).mergeSort
  let ps := ks.foldl (fun acc k => acc.flatMap fun p =>
    ((List.range n).filter fun i => (keyS id bs[i]!.1.appArg!).toNat == k).permutations'.map (p ++ ·)) [[]]
  let ren (p : List Nat) (i : Nat) := n - 1 - p.idxOf (n - 1 - i)
  let mut best := ([], 2^70)
  for p in ps do
    let k := (fs.foldl (fun a f => a + keyS (ren p) f) (0:UInt64)).toNat
    if k < best.2 then best := (p, k)
  let p := best.1
  let srt (l : List Expr) := l.mergeSort fun a b => keyS id a ≤ keyS id b
  let fs := srt (fs.map (·.instantiate ((List.range n).map fun i => Expr.bvar (ren p i)).toArray))
  let one ← mkNumeral (mkConst ``Real) 1
  let mul := (← mkMul one one).appFn!.appFn!
  let pr (l : List Expr) := l.foldl (mkApp2 mul) one
  let nest (b : Expr) := p.foldr (fun i b => .app bs[i]!.1 (.lam `i bs[i]!.2 b .default)) b
  let r := mkApp2 mul (pr cs) (nest (pr fs))
  let r0 := nest (mkApp2 mul (pr cs) (pr fs))
  let m ← mkFreshExprSyntheticOpaqueMVar (← mkEq e r0)
  let m0 ← mkFreshExprSyntheticOpaqueMVar (← mkEq r0 r)
  let gs ← getGoals
  setGoals [m0.mvarId!]
  evalTactic (← `(tactic| simp only [Finset.mul_sum]))
  setGoals [m.mvarId!]
  for i in List.range n do
    let t ← pullS ((p.filter (i ≤ ·)).idxOf i)
    evalTactic (← `(tactic| refine Eq.symm (Eq.trans $t (Eq.symm (Finset.sum_congr rfl fun _ _ => ?_)))))
  evalTactic (← `(tactic| ring1))
  setGoals gs
  return some (← mkExpectedTypeHint (← instantiateMVars (← mkEqTrans m m0)) (← mkEq e r))
elab "canon_sums" : tactic => withMainContext do
  let t ← Core.transform (← instantiateMVars (← getMainTarget)) (post := fun e => return .done e.headBeta.eta)
  let es := (atomsS t).eraseDups
  let mot ← withLocalDeclsDND (es.map fun _ => (`x, mkConst ``Real)).toArray fun xs =>
    mkLambdaFVars xs (t.replace fun e => if isS e then xs[es.idxOf e]? else none)
  let mut h ← mkEqRefl mot
  for e in es do
    h ← mkCongr h (← canonS e).get!
  replaceMainGoal [← (← getMainGoal).replaceTargetEq (← inferType h).appArg!.headBeta h]
end
macro "sumx" : tactic => `(tactic| try simp (maxSteps := 10000000) only [sq, div_eq_mul_inv, mul_add, add_mul, mul_sub, sub_mul, neg_mul, mul_neg, Finset.mul_sum, Finset.sum_mul, Finset.sum_add_distrib, Finset.sum_sub_distrib, Finset.sum_neg_distrib, mul_zero, zero_mul, mul_one, one_mul, Finset.sum_const_zero, add_zero, zero_add, sub_zero])
macro "sumring" : tactic => `(tactic| (sumx <;> (canon_sums; ring1)))
macro "sumlin" : tactic => `(tactic| (sumx <;> (canon_sums; intros; linarith)))
example (f : ℕ → ℕ → ℕ → ℝ) (g : ℕ → ℝ) (c : ℝ) : c * (∑ i ∈ range 5, g i * ∑ j ∈ range 7, ∑ k ∈ range 5, 2 * f i j k) + (∑ i ∈ range 3, g i)^2 = (∑ j ∈ range 7, ∑ k ∈ range 5, ∑ i ∈ range 5, (f i j k + f i j k) * g i * c) + ∑ i ∈ range 3, ∑ j ∈ range 3, g j * g i := by
  sumring

end
section
/-! ## A faster way to expand large expressions into sums of monomials -/
section
lemma xS1 (x y b u v : ℝ) (h : x*b = u) (i : y*b = v) : (x+y)*b = u+v := by rw [add_mul, h, i]
lemma xS2 (x y b u v : ℝ) (h : b*x = u) (i : b*y = v) : b*(x+y) = u+v := by rw [mul_add, h, i]
lemma xS3 (ι : Type) (s : Finset ι) (f g : ι → ℝ) (b : ℝ) (h : ∀ i, f i * b = g i) : s.sum f * b = s.sum g := by simp only [sum_mul, h]
lemma xS4 (a b u : ℝ) (h : b*a = u) : a*b = u := by rw [mul_comm, h]
lemma xS5 (ι : Type) (s : Finset ι) (f g : ι → ℝ) (u v : ℝ) (h : s.sum f = u) (i : s.sum g = v) : ∑ i ∈ s, (f i + g i) = u+v := by rw [sum_add_distrib, h, i]
lemma xS6 (ι : Type) (s : Finset ι) (f g : ι → ℝ) (u : ℝ) (h : ∀ i, f i = g i) (i : s.sum g = u) : s.sum f = u := by rw [funext h, i]
lemma xS7 (a b u v : ℝ) (h : a = u) (i : b = v) : a+b = u+v := by rw [h, i]
lemma xS8 (a b u v w : ℝ) (h : a = u) (i : b = v) (j : u*v = w) : a*b = w := by rw [h, i, j]
lemma xS9 (a b u : ℝ) (h : a + (-1)*b = u) : a-b = u := by linarith
lemma xSa (a u : ℝ) (h : (-1)*a = u) : -a = u := by linarith
lemma xSb (a b u : ℝ) (h : a*(1/b) = u) : a/b = u := by rw [← h, mul_one_div]
open Lean Meta Elab Tactic
def apS (n : Name) (a : Array Expr) := mkAppN (mkConst n) a
def binS (n : Name) (e : Expr) := if e.isAppOfArity n 6 then some (e.appFn!.appArg!, e.appArg!) else none
def mulS (ad mu : Expr) : Nat → Expr → Expr → MetaM (Expr × Expr)
  | 0, _, _ => failure
  | n+1, a, b => do
    if let some (x, y) := binS ``HAdd.hAdd a then
      let (u, h) ← mulS ad mu n x b; let (v, i) ← mulS ad mu n y b
      return (mkApp2 ad u v, apS ``xS1 #[x, y, b, u, v, h, i])
    if let some (x, y) := binS ``HAdd.hAdd b then
      let (u, h) ← mulS ad mu n a x; let (v, i) ← mulS ad mu n a y
      return (mkApp2 ad u v, apS ``xS2 #[x, y, a, u, v, h, i])
    if isS a then
      return ← withLocalDeclD `i (a.getArg! 0) fun i => do
        let (u, h) ← mulS ad mu n (a.appArg!.beta #[i]) b
        let g ← mkLambdaFVars #[i] u
        return (a.appFn!.app g, apS ``xS3 #[a.getArg! 0, a.getArg! 3, a.appArg!, g, b, ← mkLambdaFVars #[i] h])
    if isS b then
      let (u, h) ← mulS ad mu n b a
      return (u, apS ``xS4 #[a, b, u, h])
    return (mkApp2 mu a b, ← mkEqRefl (mkApp2 mu a b))
def sumS (ad S : Expr) : Nat → Expr → MetaM (Expr × Expr)
  | 0, _ => failure
  | n+1, b => do
    let L b := Expr.lam `i (S.getArg! 0) b .default
    if let some (x, y) := binS ``HAdd.hAdd b then
      let (u, h) ← sumS ad S n x; let (v, i) ← sumS ad S n y
      return (mkApp2 ad u v, apS ``xS5 #[S.getArg! 0, S.appArg!, L x, L y, u, v, h, i])
    return (S.app (L b), ← mkEqRefl (S.app (L b)))
def expS (ad mu m1 : Expr) : Nat → Expr → MetaM (Expr × Expr)
  | 0, _ => failure
  | n+1, e => do
    let e := e.consumeMData.headBeta
    if let some (a, b) := binS ``HAdd.hAdd e then
      let (u, h) ← expS ad mu m1 n a; let (v, i) ← expS ad mu m1 n b
      return (mkApp2 ad u v, apS ``xS7 #[a, b, u, v, h, i])
    if let some (a, b) := binS ``HMul.hMul e then
      let (u, h) ← expS ad mu m1 n a; let (v, i) ← expS ad mu m1 n b; let (w, j) ← mulS ad mu 999 u v
      return (w, apS ``xS8 #[a, b, u, v, w, h, i, j])
    if let some (a, b) := binS ``HSub.hSub e then
      let (u, h) ← expS ad mu m1 n (mkApp2 ad a (mkApp2 mu m1 b))
      return (u, apS ``xS9 #[a, b, u, h])
    if let some (a, b) := binS ``HDiv.hDiv e then
      if a == m1.appArg! then return (e, ← mkEqRefl e)
      let (u, h) ← expS ad mu m1 n (mkApp2 mu a (mkApp2 e.appFn!.appFn! m1.appArg! b))
      return (u, apS ``xSb #[a, b, u, h])
    if e.isAppOfArity ``Neg.neg 3 && e != m1 then
      let (u, h) ← expS ad mu m1 n (mkApp2 mu m1 e.appArg!)
      return (u, apS ``xSa #[e.appArg!, u, h])
    if isS e then
      return ← withLocalDeclD `i (e.getArg! 0) fun i => do
        let (u, h) ← expS ad mu m1 n (e.appArg!.beta #[i])
        let g ← mkLambdaFVars #[i] u
        let (v, j) ← sumS ad e.appFn! 999 g.bindingBody!
        return (v, apS ``xS6 #[e.getArg! 0, e.getArg! 3, e.appArg!, g, v, ← mkLambdaFVars #[i] h, j])
    return (e, ← mkEqRefl e)
lemma xSc (a b c : ℝ) (h : a = b) (i : b = c) : a = c := h.trans i
elab "sumy" : tactic => withMainContext do
  let t := (← instantiateMVars (← getMainTarget)).consumeMData
  let o ← mkNumeral (mkConst ``Real) 1
  let (u, h) ← expS (← mkAdd o o).appFn!.appFn! (← mkMul o o).appFn!.appFn! (← mkAppM ``Neg.neg #[o]) 999 t.appFn!.appArg!
  let m ← mkFreshExprSyntheticOpaqueMVar (← mkEq u t.appArg!)
  (← getMainGoal).assign (apS ``xSc #[t.appFn!.appArg!, u, t.appArg!, h, m])
  replaceMainGoal [m.mvarId!]
end
lemma le_by {a b c d : ℝ} (h : a ≤ b) (e : b - a + c - d = 0) : c ≤ d := by linarith

end
section
/-! ## Continuous functions of at most exponential growth, and of superexponential decay -/
class Wt (V : Type) where
  w : V → ℝ
  nn : ∀ x, 0 ≤ w x
instance : Wt ℝ := ⟨fun x => |x|, abs_nonneg⟩
instance : Wt Bool := ⟨fun _ => 0, fun _ => le_rfl⟩
instance {A B} [Wt A] [Wt B] : Wt (A × B) := ⟨fun x => Wt.w x.1 + Wt.w x.2, fun _ => add_nonneg (Wt.nn _) (Wt.nn _)⟩
instance {A n} [Wt A] : Wt (Fin n → A) := ⟨fun x => ∑ i, Wt.w (x i), fun _ => sum_nonneg fun _ _ => Wt.nn _⟩
instance : MeasureSpace Bool := ⟨Measure.count⟩
instance : IsFiniteMeasure (volume : Measure Bool) := inferInstanceAs (IsFiniteMeasure Measure.count)
class Good (V : Type) [Wt V] [MeasureSpace V] : Prop where
  i : Integrable fun x : V => exp (-Wt.w x)
instance : Good Bool := ⟨Integrable.of_finite⟩
instance : Good ℝ := ⟨by
  --> ⊢ Integrable (fun x => rexp (-Wt.w x)) volume
  refine (integrable_inv_one_add_sq.const_mul 2).mono' (by simp only [Wt.w]; fun_prop) (ae_of_all _ fun x => ?_)
  --> x : ℝ  ⊢ ‖rexp (-Wt.w x)‖ ≤ 2 * (1 + x ^ 2)⁻¹
  simp only [Wt.w, norm_eq_abs, abs_exp]; rw [exp_neg]
  --> ⊢ (rexp |x|)⁻¹ ≤ 2 * (1 + x ^ 2)⁻¹
  have := quadratic_le_exp_of_nonneg (abs_nonneg x)
  --> this : 1 + |x| + |x| ^ 2 / 2 ≤ rexp |x|
  field_simp; /-> ⊢ 1 + x ^ 2 ≤ rexp |x| * 2 -/ nlinarith [abs_nonneg x, sq_abs x]⟩
instance {A B} [Wt A] [Wt B] [MeasureSpace A] [MeasureSpace B] [Good A] [Good B] : Good (A × B) :=
  ⟨by simp only [Wt.w, neg_add, exp_add]; /-> ⊢ Integrable (fun x => rexp (-Wt.w x.1) * rexp (-Wt.w x.2)) volume -/ exact Good.i.mul_prod Good.i⟩
instance {A n} [Wt A] [MeasureSpace A] [Good A] [SigmaFinite (volume : Measure A)] : Good (Fin n → A) :=
  ⟨by simp only [Wt.w, ← sum_neg_distrib, exp_sum]; /-> ⊢ Integrable (fun x => ∏ x_1, rexp (-Wt.w (x x_1))) volume -/ exact Integrable.fintype_prod fun _ => Good.i⟩
section
variable {V W : Type} [Wt V] [TopologicalSpace V] [Wt W] [TopologicalSpace W] {f g : V → ℝ}
@[fun_prop] def Dec (f : V → ℝ) : Prop := Continuous f ∧ ∀ k : ℕ, ∃ C, ∀ x, |f x| * exp (Wt.w x) ^ k ≤ C
@[fun_prop] def Tame (f : V → ℝ) : Prop := Continuous f ∧ ∃ k : ℕ, ∃ C ≥ 0, ∀ x, |f x| ≤ C * exp (Wt.w x) ^ k
lemma one_le_ew (x : V) : 1 ≤ exp (Wt.w x) := one_le_exp (Wt.nn x)
lemma Dec.bd (h : Dec f) : ∃ C, ∀ x, |f x| ≤ C := by simpa using h.2 0
lemma tame_bd (h : Continuous f) (C) (b : ∀ x, |f x| ≤ C) : Tame f :=
  ⟨h, 0, |C|, abs_nonneg _, fun x => by simpa using (b x).trans (le_abs_self C)⟩
@[fun_prop] lemma Dec.tame (h : Dec f) : Tame f := tame_bd h.1 _ h.bd.choose_spec
@[fun_prop] lemma tame_const (c : ℝ) : Tame fun _ : V => c := tame_bd continuous_const _ fun _ => le_rfl
@[fun_prop] lemma Tame.mul (h : Tame f) (i : Tame g) : Tame fun x => f x * g x := by
  obtain ⟨a, k, C, c, h⟩ := h; obtain ⟨b, l, D, d, i⟩ := i
  --> a : Continuous f;  k : ℕ;  C : ℝ;  c : C ≥ 0;  h : ∀ (x : V), |f x| ≤ C * rexp (Wt.w x) ^ k
  --> b : Continuous g;  l : ℕ;  D : ℝ;  d : D ≥ 0;  i : ∀ (x : V), |g x| ≤ D * rexp (Wt.w x) ^ l
  refine ⟨a.mul b, k + l, C * D, by positivity, fun x => ?_⟩
  --> x : V  ⊢ |(fun x => f x * g x) x| ≤ C * D * rexp (Wt.w x) ^ (k + l)
  grw [abs_mul, h, i]; /-> ⊢ C * rexp (Wt.w x) ^ k * (D * rexp (Wt.w x) ^ l) ≤ C * D * rexp (Wt.w x) ^ (k + l) -/ exact le_of_eq (by ring)
@[fun_prop] lemma Tame.add (h : Tame f) (i : Tame g) : Tame fun x => f x + g x := by
  obtain ⟨a, k, C, c, h⟩ := h; obtain ⟨b, l, D, d, i⟩ := i
  --> a : Continuous f;  k : ℕ;  C : ℝ;  c : C ≥ 0;  h : ∀ (x : V), |f x| ≤ C * rexp (Wt.w x) ^ k
  --> b : Continuous g;  l : ℕ;  D : ℝ;  d : D ≥ 0;  i : ∀ (x : V), |g x| ≤ D * rexp (Wt.w x) ^ l
  refine ⟨a.add b, k + l, C + D, by positivity, fun x => ?_⟩
  --> x : V  ⊢ |(fun x => f x + g x) x| ≤ (C + D) * rexp (Wt.w x) ^ (k + l)
  have := one_le_ew x
  --> this : 1 ≤ rexp (Wt.w x)
  grw [abs_add_le, h, i, add_mul]; /-> ⊢ C * rexp (Wt.w x) ^ k + D * rexp (Wt.w x) ^ l ≤ C * rexp (Wt.w x) ^ (k + l) + D * rexp (Wt.w x) ^ (k + l) -/ gcongr <;> omega
@[fun_prop] lemma Tame.neg (h : Tame f) : Tame fun x => -f x := by simpa using (tame_const (-1)).mul h
@[fun_prop] lemma Tame.sub (h : Tame f) (i : Tame g) : Tame fun x => f x - g x := h.add i.neg
@[fun_prop] lemma Tame.pow (h : Tame f) (n : ℕ) : Tame fun x => f x ^ n := by
  induction n with
  --> ⊢ Tame fun x => f x ^ 0
  | zero => simpa using tame_const 1
  --> i : Tame fun x => f x ^ n  ⊢ Tame fun x => f x ^ (n + 1)
  | succ n i => exact i.mul h
@[fun_prop] lemma Tame.sum {ι : Type} (s : Finset ι) {f : ι → V → ℝ} (h : ∀ i, Tame (f i)) : Tame fun x => ∑ i ∈ s, f i x := by
  induction s using Finset.cons_induction with
  --> ⊢ Tame fun x => ∑ i ∈ ∅, f i x
  | empty => exact tame_const 0
  --> a : ι;  h✝ : a ∉ s;  i : Tame fun x => ∑ i ∈ s, f i x  ⊢ Tame fun x => ∑ i ∈ cons a s h✝, f i x
  | cons a s _ i => simpa only [sum_cons] using (h a).add i
@[fun_prop] lemma Dec.mul (h : Dec f) (i : Tame g) : Dec fun x => f x * g x := by
  obtain ⟨b, l, D, d, i⟩ := i
  --> b : Continuous g;  l : ℕ;  D : ℝ;  d : D ≥ 0;  i : ∀ (x : V), |g x| ≤ D * rexp (Wt.w x) ^ l
  refine ⟨h.1.mul b, fun k => ?_⟩
  --> k : ℕ  ⊢ ∃ C, ∀ (x : V), |(fun x => f x * g x) x| * rexp (Wt.w x) ^ k ≤ C
  obtain ⟨C, h⟩ := h.2 (k + l)
  --> C : ℝ;  h : ∀ (x : V), |f x| * rexp (Wt.w x) ^ (k + l) ≤ C
  refine ⟨C * D, fun x => ?_⟩
  --> x : V  ⊢ |(fun x => f x * g x) x| * rexp (Wt.w x) ^ k ≤ C * D
  grw [abs_mul, i, ← h x]; /-> ⊢ |f x| * (D * rexp (Wt.w x) ^ l) * rexp (Wt.w x) ^ k ≤ |f x| * rexp (Wt.w x) ^ (k + l) * D -/ exact le_of_eq (by ring)
@[fun_prop] lemma Dec.mul' (h : Dec f) (i : Tame g) : Dec fun x => g x * f x := by simpa only [mul_comm] using h.mul i
@[fun_prop] lemma Dec.add (h : Dec f) (i : Dec g) : Dec fun x => f x + g x := by
  refine ⟨h.1.add i.1, fun k => ?_⟩
  --> k : ℕ  ⊢ ∃ C, ∀ (x : V), |(fun x => f x + g x) x| * rexp (Wt.w x) ^ k ≤ C
  obtain ⟨C, h⟩ := h.2 k; obtain ⟨D, i⟩ := i.2 k
  --> C : ℝ;  h : ∀ (x : V), |f x| * rexp (Wt.w x) ^ k ≤ C;  D : ℝ
  --> i : ∀ (x : V), |g x| * rexp (Wt.w x) ^ k ≤ D
  exact ⟨C + D, fun x => by grw [abs_add_le, add_mul, h, i]⟩
@[fun_prop] lemma Dec.neg (h : Dec f) : Dec fun x => -f x := by simpa using h.mul (tame_const (-1))
@[fun_prop] lemma Dec.sub (h : Dec f) (i : Dec g) : Dec fun x => f x - g x := h.add i.neg
lemma dec_zero : Dec fun _ : V => 0 := ⟨continuous_const, fun _ => ⟨0, by simp⟩⟩
@[fun_prop] lemma Dec.sum {ι : Type} (s : Finset ι) {f : ι → V → ℝ} (h : ∀ i, Dec (f i)) : Dec fun x => ∑ i ∈ s, f i x := …  -- left out, as it's much like another proof
lemma Dec.comp (h : Dec f) (m : W → V) (c : Continuous m) (l : ∀ x, Wt.w x ≤ Wt.w (m x)) : Dec fun x => f (m x) :=
  ⟨h.1.comp c, fun k => (h.2 k).imp fun C h x => by grw [l x]; /-> ⊢ |(fun x => f (m x)) x| * rexp (Wt.w (m x)) ^ k ≤ C -/ exact h _⟩
lemma Tame.comp (h : Tame f) (m : W → V) (c : Continuous m) (l : ∀ x, Wt.w (m x) ≤ Wt.w x + Wt.w x) : Tame fun x => f (m x) := by
  obtain ⟨a, k, C, d, h⟩ := h
  --> a : Continuous f;  k : ℕ;  C : ℝ;  d : C ≥ 0;  h : ∀ (x : V), |f x| ≤ C * rexp (Wt.w x) ^ k
  exact ⟨a.comp c, 2 * k, C, d, fun x => by grw [h, l, exp_add, pow_mul, sq]⟩
lemma Dec.tensor {g : W → ℝ} (h : Dec f) (i : Dec g) : Dec fun x : V × W => f x.1 * g x.2 := by
  refine ⟨h.1.fst'.mul i.1.snd', fun k => ?_⟩
  --> k : ℕ  ⊢ ∃ C, ∀ (x : V × W), |(fun x => f x.1 * g x.2) x| * rexp (Wt.w x) ^ k ≤ C
  obtain ⟨C, h⟩ := h.2 k; obtain ⟨D, i⟩ := i.2 k
  --> C : ℝ;  h : ∀ (x : V), |f x| * rexp (Wt.w x) ^ k ≤ C;  D : ℝ
  --> i : ∀ (x : W), |g x| * rexp (Wt.w x) ^ k ≤ D
  refine ⟨C * D, fun x => le_of_eq_of_le ?_ (mul_le_mul (h x.1) (i x.2) (by positivity) (le_trans (by positivity) (h x.1)))⟩
  --> x : V × W  ⊢ … = |f x.1| * rexp (Wt.w x.1) ^ k * (|g x.2| * rexp (Wt.w x.2) ^ k)
  simp only [Wt.w, exp_add, abs_mul]; /-> ⊢ |f x.1| * |g x.2| * (rexp (Wt.w x.1) * rexp (Wt.w x.2)) ^ k = … -/ ring
lemma Dec.left {f : V × W → ℝ} (h : Dec f) (y) : Dec fun x => f (x, y) :=
  h.comp _ (by fun_prop) fun _ => le_add_of_nonneg_right (Wt.nn _)
lemma Dec.swap {f : V × W → ℝ} (h : Dec f) : Dec fun x : W × V => f (x.2, x.1) :=
  h.comp _ (by fun_prop) fun _ => (add_comm _ _).le
lemma Tame.fst (h : Tame f) : Tame fun x : V × W => f x.1 :=
  h.comp _ (by fun_prop) fun x => by simp only [Wt.w]; /-> ⊢ Wt.w x.1 ≤ Wt.w x.1 + Wt.w x.2 + (Wt.w x.1 + Wt.w x.2) -/ linarith [Wt.nn x.1, Wt.nn x.2]
lemma Tame.snd (h : Tame f) : Tame fun x : W × V => f x.2 :=
  h.comp _ (by fun_prop) fun x => by simp only [Wt.w]; /-> ⊢ Wt.w x.2 ≤ Wt.w x.1 + Wt.w x.2 + (Wt.w x.1 + Wt.w x.2) -/ linarith [Wt.nn x.1, Wt.nn x.2]
lemma w_le {n} (x : Fin n → V) (i) : Wt.w (x i) ≤ Wt.w x := single_le_sum (f := fun i => Wt.w (x i)) (fun _ _ => Wt.nn _) (mem_univ i)
lemma Tame.ev {n} (h : Tame f) (i) : Tame fun x : Fin n → V => f (x i) :=
  h.comp _ (by fun_prop) fun x => by linarith [Wt.nn x, w_le x i]
lemma Dec.tail {n} {g : (Fin n → V) → ℝ} (h : Dec f) (i : Dec g) : Dec fun x : Fin (n+1) → V => f (x 0) * g (Fin.tail x) :=
  (h.tensor i).comp (fun x : Fin (n+1) → V => (x 0, Fin.tail x)) (by fun_prop) fun x => (Fin.sum_univ_succ _).le
lemma dec_prod {n} {f : Fin n → V → ℝ} (h : ∀ i, Dec (f i)) : Dec fun x : Fin n → V => ∏ i, f i (x i) := by
  induction n with
  --> f : Fin 0 → V → ℝ;  h : ∀ (i : Fin 0), Dec (f i)
  | zero => exact ⟨by simp [continuous_const], fun _ => ⟨1, by simp [Wt.w]⟩⟩
  --> i : ∀ {f : Fin n → V → ℝ}, (∀ (i : Fin n), Dec (f i)) → Dec fun x => ∏ i, f i (x i)
  --> f : Fin (n + 1) → V → ℝ;  h : ∀ (i : Fin (n + 1)), Dec (f i)
  | succ n i => simp only [Fin.prod_univ_succ]; /-> ⊢ Dec fun x => f 0 (x 0) * ∏ i, f i.succ (x i.succ) -/ exact (h 0).tail (i fun j => h j.succ)
variable [MeasureSpace V] [Good V] [OpensMeasurableSpace V]
lemma Dec.int (h : Dec f) : Integrable f := by
  obtain ⟨C, i⟩ := h.2 1
  --> C : ℝ;  i : ∀ (x : V), |f x| * rexp (Wt.w x) ^ 1 ≤ C
  refine (Good.i.const_mul C).mono' h.1.aestronglyMeasurable (ae_of_all _ fun x => ?_)
  --> x : V  ⊢ ‖f x‖ ≤ C * rexp (-Wt.w x)
  grw [← i x]; /-> ⊢ ‖f x‖ ≤ |f x| * rexp (Wt.w x) ^ 1 * rexp (-Wt.w x) -/ simp [exp_neg]
lemma Dec.part [FirstCountableTopology W] {f : V × W → ℝ} (h : Dec f) : Dec fun y => ∫ x, f (x, y) := by
  have K (k : ℕ) : ∃ C, ∀ y x, ‖f (x, y)‖ ≤ C / exp (Wt.w y) ^ k * exp (-Wt.w x) := by
    refine (h.2 (k+1)).imp fun C i y x => ?_
    --> C : ℝ;  i : ∀ (x : V × W), |f x| * rexp (Wt.w x) ^ (k + 1) ≤ C;  y : W;  x : V
    grw [← i (x, y)]; simp only [Wt.w, exp_add, exp_neg, norm_eq_abs]
    --> ⊢ |f (x, y)| ≤ |f (x, y)| * (rexp (Wt.w x) * rexp (Wt.w y)) ^ (k + 1) / rexp (Wt.w y) ^ k * (rexp (Wt.w x))⁻¹
    calc _ = |f (x,y)| * (1 ^ k * 1) := by simp
      _ ≤ |f (x,y)| * (exp (Wt.w x) ^ k * exp (Wt.w y)) := by gcongr <;> apply one_le_ew
      _ = _ := by field_simp; /-> ⊢ |f (x, y)| * rexp (Wt.w x) ^ k * rexp (Wt.w y) * rexp (Wt.w x) * rexp (Wt.w y) ^ k = |f (x, y)| * (rexp (Wt.w y) * rexp (Wt.w x)) ^ (k + 1) -/ ring
  constructor
  --> ⊢ Continuous fun y => ∫ (x : V), f (x, y)
  · obtain ⟨C, i⟩ := K 0
    --> C : ℝ;  i : ∀ (y : W) (x : V), ‖f (x, y)‖ ≤ C / rexp (Wt.w y) ^ 0 * rexp (-Wt.w x)
    exact continuous_of_dominated (fun y => (h.left y).1.aestronglyMeasurable) (fun y => ae_of_all _ fun x => by simpa using i y x) (Good.i.const_mul C) (ae_of_all _ fun x => (h.swap.left x).1)
  --> ⊢ ∀ (k : ℕ), ∃ C, ∀ (x : W), |(fun y => ∫ (x : V), f (x, y)) x| * rexp (Wt.w x) ^ k ≤ C
  · intro k
    --> k : ℕ
    obtain ⟨C, i⟩ := K k
    --> C : ℝ;  i : ∀ (y : W) (x : V), ‖f (x, y)‖ ≤ C / rexp (Wt.w y) ^ k * rexp (-Wt.w x)
    refine ⟨C * ∫ x : V, exp (-Wt.w x), fun y => ?_⟩
    --> y : W  ⊢ |(fun y => ∫ (x : V), f (x, y)) y| * rexp (Wt.w y) ^ k ≤ C * ∫ (x : V), rexp (-Wt.w x)
    grw [← norm_eq_abs, norm_integral_le_of_norm_le (Good.i.const_mul _) (ae_of_all _ (i y)), integral_const_mul]
    --> ⊢ (C / rexp (Wt.w y) ^ k * ∫ (a : V), rexp (-Wt.w a)) * rexp (Wt.w y) ^ k ≤ C * ∫ (x : V), rexp (-Wt.w x)
    exact le_of_eq (by field_simp)
lemma i_add (h : Dec f) (i : Dec g) : ∫ x, f x + g x = (∫ x, f x) + ∫ x, g x := integral_add h.int i.int
lemma i_sub (h : Dec f) (i : Dec g) : ∫ x, f x - g x = (∫ x, f x) - ∫ x, g x := integral_sub h.int i.int
lemma i_sum {ι : Type} (s : Finset ι) {f : ι → V → ℝ} (h : ∀ i, Dec (f i)) : ∫ x, ∑ i ∈ s, f i x = ∑ i ∈ s, ∫ x, f i x :=
  integral_finset_sum _ fun i _ => (h i).int
lemma i_mono (l : ∀ x, f x ≤ g x) (h : Dec f := by fun_prop) (i : Dec g := by fun_prop) : ∫ x, f x ≤ ∫ x, g x := integral_mono h.int i.int l
end
macro "ilin" l:(Lean.Parser.Tactic.location)? : tactic => `(tactic| simp (disch := (intros; fun_prop)) only [i_add, i_sub, i_sum, integral_const_mul, integral_neg] $[$l]?)
abbrev E3 := Fin 3 → ℝ
lemma i_bil {V : Type} [MeasurableSpace V] {μ : Measure V} {ι κ : Type} (s : Finset ι) (t : Finset κ) (a : ι → ℝ) (b : κ → ℝ) (f : ι → V → ℝ) (g : κ → V → ℝ)
    (h : ∀ i ∈ s, ∀ j ∈ t, Integrable (fun x => f i x * g j x) μ) :
    ∫ x, (∑ i ∈ s, a i * f i x) * (∑ j ∈ t, b j * g j x) ∂μ = ∑ i ∈ s, ∑ j ∈ t, a i * b j * ∫ x, f i x * g j x ∂μ := by
  simp only [sum_mul_sum, mul_mul_mul_comm (a _) (f _ _)]
  --> ⊢ ∫ (x : V), ∑ x_1 ∈ s, ∑ x_2 ∈ t, a x_1 * b x_2 * (f x_1 x * g x_2 x) ∂μ = …
  rw [integral_finset_sum _ fun i hi => integrable_finset_sum _ fun j hj => (h i hi j hj).const_mul _]
  --> ⊢ ∑ i ∈ s, ∫ (a_1 : V), ∑ i_1 ∈ t, a i * b i_1 * (f i a_1 * g i_1 a_1) ∂μ = …
  refine sum_congr rfl fun i hi => ?_
  --> i : ι;  hi : i ∈ s
  --> ⊢ ∫ (a_1 : V), ∑ i_1 ∈ t, a i * b i_1 * (f i a_1 * g i_1 a_1) ∂μ = ∑ j ∈ t, a i * b j * ∫ (x : V), f i x * g j x ∂μ
  rw [integral_finset_sum _ fun j hj => (h i hi j hj).const_mul _]; /-> ⊢ ∑ i_1 ∈ t, ∫ (a_1 : V), a i * b i_1 * (f i a_1 * g i_1 a_1) ∂μ = … -/ simp only [integral_const_mul]
section
variable {V : Type} [Wt V] [TopologicalSpace V] [MeasureSpace V] [Good V] [OpensMeasurableSpace V] {f g k : V → ℝ}
def ip (f g : V → ℝ) : ℝ := ∫ x, f x * g x
lemma ip_comm (f g : V → ℝ) : ip f g = ip g f := by simp only [ip, mul_comm]
lemma ip_nn (f : V → ℝ) : 0 ≤ ip f f := integral_nonneg fun _ => mul_self_nonneg _
lemma ip_add (a : Dec f) (b : Dec g) (c : Dec k) : ip (fun x => f x + g x) k = ip f k + ip g k := by simp only [ip, add_mul]; /-> ⊢ ∫ (x : V), f x * k x + g x * k x = (∫ (x : V), f x * k x) + ∫ (x : V), g x * k x -/ ilin
lemma ip_sub (a : Dec f) (b : Dec g) (c : Dec k) : ip (fun x => f x - g x) k = ip f k - ip g k := by simp only [ip, sub_mul]; /-> ⊢ ∫ (x : V), f x * k x - g x * k x = (∫ (x : V), f x * k x) - ∫ (x : V), g x * k x -/ ilin
lemma ip_mul (c : ℝ) : ip (fun x => c * f x) k = c * ip f k := by simp only [ip, mul_assoc, integral_const_mul]
lemma ip_sum {ι : Type} (s : Finset ι) {f : ι → V → ℝ} (h : ∀ i, Dec (f i)) (c : Dec k) : ip (fun x => ∑ i ∈ s, f i x) k = ∑ i ∈ s, ip (f i) k := by simp only [ip, sum_mul]; /-> ⊢ ∫ (x : V), ∑ i ∈ s, f i x * k x = ∑ i ∈ s, ∫ (x : V), f i x * k x -/ ilin
lemma ip_add' (a : Dec f) (b : Dec g) (c : Dec k) : ip k (fun x => f x + g x) = ip k f + ip k g := by simp only [ip, mul_add]; /-> ⊢ ∫ (x : V), k x * f x + k x * g x = (∫ (x : V), k x * f x) + ∫ (x : V), k x * g x -/ ilin
lemma ip_sub' (a : Dec f) (b : Dec g) (c : Dec k) : ip k (fun x => f x - g x) = ip k f - ip k g := by simp only [ip, mul_sub]; /-> ⊢ ∫ (x : V), k x * f x - k x * g x = (∫ (x : V), k x * f x) - ∫ (x : V), k x * g x -/ ilin
lemma ip_mul' (c : ℝ) : ip k (fun x => c * f x) = c * ip k f := by rw [ip_comm, ip_mul, ip_comm]
lemma ip_sum' {ι : Type} (s : Finset ι) {f : ι → V → ℝ} (h : ∀ i, Dec (f i)) (c : Dec k) : ip k (fun x => ∑ i ∈ s, f i x) = ∑ i ∈ s, ip k (f i) := by simp only [ip, mul_sum]; /-> ⊢ ∫ (x : V), ∑ i ∈ s, k x * f i x = ∑ i ∈ s, ∫ (x : V), k x * f i x -/ ilin
end
macro "iplin" l:(Lean.Parser.Tactic.location)? : tactic => `(tactic| simp (disch := (intros; fun_prop)) only [ip_add, ip_sub, ip_sum, ip_mul, ip_add', ip_sub', ip_sum', ip_mul'] $[$l]?)
lemma tame_id : Tame fun x : ℝ => x := ⟨continuous_id, 1, 1, by simp, fun x => by simp [Wt.w]; /-> ⊢ |x| ≤ rexp |x| -/ linarith [add_one_le_exp |x|]⟩
def sh (c x : ℝ) := x - c
@[fun_prop] lemma tame_sh {V : Type} [Wt V] [TopologicalSpace V] {f : V → ℝ} (c) (h : Tame f) : Tame fun x => sh c (f x) := h.sub (tame_const c)
def gs (e c x : ℝ) := exp (-e * (x - c) ^ 2)
lemma dec_gs {e} (h : 0 < e) (c) : Dec (gs e c) := by
  refine ⟨by unfold gs; fun_prop, fun k => ⟨exp (e * (k / e) ^ 2 + k * |c|), fun x => ?_⟩⟩
  --> k : ℕ;  x : ℝ  ⊢ |gs e c x| * rexp (Wt.w x) ^ k ≤ rexp (e * (↑k / e) ^ 2 + ↑k * |c|)
  simp only [gs, abs_exp, ← exp_nat_mul, ← exp_add, exp_le_exp, Wt.w]
  --> ⊢ -e * (x - c) ^ 2 + ↑k * |x| ≤ e * (↑k / e) ^ 2 + ↑k * |c|
  have a := mul_nonneg h.le (sq_nonneg (|x - c| - k / e))
  --> a : 0 ≤ e * (|x - c| - ↑k / e) ^ 2
  have b : e * (k / e) * |x - c| = k * |x - c| := by field_simp
  rw [← sq_abs (x - c)]
  --> ⊢ -e * |x - c| ^ 2 + ↑k * |x| ≤ e * (↑k / e) ^ 2 + ↑k * |c|
  nlinarith [mul_le_mul_of_nonneg_left (abs_sub_abs_le_abs_sub x c) k.cast_nonneg, mul_nonneg k.cast_nonneg (abs_nonneg (x - c))]
lemma tame_exp {V : Type} [Wt V] [TopologicalSpace V] {f : V → ℝ} {e : ℝ} (h : 0 ≤ e) (c : Continuous f) (n : ∀ x, 0 ≤ f x) : Tame fun x => exp (-e * f x) :=
  tame_bd (by fun_prop) 1 fun x => by simpa using mul_nonneg h (n x)
def ds (x y : E3) : ℝ := ∑ d, (x d - y d) ^ 2
lemma ds_nn (x y) : 0 ≤ ds x y := by unfold ds; positivity
lemma ds_comm (x y) : ds x y = ds y x := sum_congr rfl fun _ _ => by ring
lemma exp_ds (e : ℝ) (x y) : exp (-e * ds x y) = ∏ d, gs e (y d) (x d) := by simp only [ds, mul_sum, exp_sum, gs]
lemma i_pi2 (F : Fin 3 → ℝ × ℝ → ℝ) : ∫ z : E3 × E3, ∏ d, F d (z.1 d, z.2 d) = ∏ d, ∫ z, F d z := by
  rw [← integral_fintype_prod_volume_eq_prod, ← (volume_measurePreserving_arrowProdEquivProdArrow ℝ ℝ (Fin 3)).integral_comp']; /-> ⊢ ∫ (x : Fin 3 → ℝ × ℝ), ∏ d, F d (((MeasurableEquiv.arrowProdEquivProdArrow ℝ ℝ (Fin 3)) x).1 d, ((MeasurableEquiv.arrowProdEquivProdArrow ℝ ℝ (Fin 3)) x).2 d) ∂volume = ∫ (x : Fin 3 → ℝ × ℝ), ∏ i, F i (x i) -/ rfl
lemma sc {n} {f g : ℕ → ℝ} (h : ∀ i < n, f i = g i) : ∑ i ∈ range n, f i = ∑ i ∈ range n, g i := sum_congr rfl fun i hi => h i (mem_range.1 hi)
lemma sle {n} {f g : ℕ → ℝ} (h : ∀ i < n, f i ≤ g i) : ∑ i ∈ range n, f i ≤ ∑ i ∈ range n, g i := sum_le_sum fun i hi => h i (mem_range.1 hi)
lemma sum_blk (m n : ℕ) (f : ℕ → ℝ) : ∑ i ∈ range (m*n), f i = ∑ b ∈ range n, ∑ i ∈ range m, f (m*b+i) := by
  induction n with
  | zero => simp
  | succ n i => rw [Nat.mul_succ, sum_range_add, i, sum_range_succ]
lemma sum_cut {m n : ℕ} (l : m ≤ n) {f : ℕ → ℝ} (h : ∀ i < n, m ≤ i → f i = 0) : ∑ i ∈ range m, f i = ∑ i ∈ range n, f i :=
  sum_subset (range_mono l) (by simpa using h)

end
section
/-! ## Fock space -/
abbrev XS := E3 × Bool
abbrev Cf (n : ℕ) := Fin n → XS
section
variable {n : ℕ}
open Equiv
def sgn (p : Perm (Fin n)) : ℝ := ((Perm.sign p : ℤ) : ℝ)
lemma sgn_mul (p q : Perm (Fin n)) : sgn (p * q) = sgn p * sgn q := by simp [sgn]
lemma sgn_sq (p : Perm (Fin n)) : sgn p * sgn p = 1 := by rcases Int.units_eq_one_or (Perm.sign p) with h | h <;> simp [sgn, h]
def Anti (f : Cf n → ℝ) := ∀ (p : Perm (Fin n)) x, f (x ∘ p) = sgn p * f x
def alt (G : Cf n → ℝ) (x : Cf n) := ∑ p : Perm (Fin n), sgn p * G (x ∘ p)
lemma anti_alt (G : Cf n → ℝ) : Anti (alt G) := fun p x => by
  --> ⊢ alt G (x ∘ ⇑p) = sgn p * alt G x
  rw [alt, alt, mul_sum]
  --> ⊢ ∑ p_1, sgn p_1 * G ((x ∘ ⇑p) ∘ ⇑p_1) = ∑ i, sgn p * (sgn i * G (x ∘ ⇑i))
  refine Fintype.sum_equiv (Equiv.mulLeft p) _ _ fun q => ?_
  --> q : Perm (Fin n)
  --> ⊢ sgn q * G ((x ∘ ⇑p) ∘ ⇑q) = sgn p * (sgn ((Equiv.mulLeft p) q) * G (x ∘ ⇑((Equiv.mulLeft p) q)))
  simp [sgn_mul, ← mul_assoc, sgn_sq, Function.comp_assoc]
lemma Dec.perm {A : Type} [Wt A] [TopologicalSpace A] {G : (Fin n → A) → ℝ} (h : Dec G) (p : Perm (Fin n)) : Dec fun x => G (x ∘ p) :=
  h.comp (· ∘ p) (by fun_prop) fun x => (Equiv.sum_comp p fun i => Wt.w (x i)).ge
lemma Dec.alt {G : Cf n → ℝ} (h : Dec G) : Dec (alt G) := Dec.sum _ fun p => (h.perm p).mul' (tame_const _)
lemma i_perm {A : Type} [MeasureSpace A] [SigmaFinite (volume : Measure A)] (G : (Fin n → A) → ℝ) (p : Perm (Fin n)) : ∫ x, G (x ∘ p) = ∫ x, G x :=
  (volume_measurePreserving_piCongrLeft (fun _ => A) p).symm.integral_comp' G
def cns (y : XS) (l : Cf n) : Cf (n+1) := Fin.cons y l
@[simp] lemma cons0 (y) (l : Cf n) : cns y l 0 = y := rfl
@[simp] lemma consS (y) (l : Cf n) (i : Fin n) : cns y l i.succ = l i := rfl
@[simp] lemma consT (y) (l : Cf n) : Fin.tail (cns y l) = l := rfl
lemma Dec.cons {G : Cf (n+1) → ℝ} (h : Dec G) (s) : Dec fun z : E3 × Cf n => G (cns (z.1, s) z.2) :=
  h.comp _ (Continuous.finCons (by fun_prop) continuous_snd) fun x => by simp [Wt.w, Fin.sum_univ_succ (n := n)]
lemma i_cons {G : Cf (n+1) → ℝ} (h : Dec G) : ∫ x, G x = ∑ s, ∫ l, ∫ y, G (cns (y, s) l) := by
  have m := (volume_preserving_piFinSuccAbove (fun _ : Fin (n+1) => XS) 0).symm
  --> m : MeasurePreserving (⇑(MeasurableEquiv.piFinSuccAbove (fun x => XS) 0).symm) volume volume
  have e (z : XS × Cf n) : (MeasurableEquiv.piFinSuccAbove (fun _ => XS) 0).symm z = cns z.1 z.2 := by simp [cns]; /-> ⊢ (Fin.consEquiv fun x => XS) z = Fin.cons z.1 z.2 -/ rfl
  --> e : ∀ (z : XS × Cf n), (MeasurableEquiv.piFinSuccAbove (fun x => XS) 0).symm z = cns z.1 z.2
  have i := m.integrable_comp_of_integrable h.int
  --> i : Integrable (G ∘ ⇑(MeasurableEquiv.piFinSuccAbove (fun x => XS) 0).symm) volume
  rw [← m.integral_comp']; simp only [e, Function.comp_def] at i ⊢
  --> i : Integrable (fun x => G (cns x.1 x.2)) volume
  --> ⊢ ∫ (x : XS × (Fin n → XS)), G (cns x.1 x.2) ∂volume = ∑ s, ∫ (l : Cf n) (y : E3), G (cns (y, s) l)
  erw [integral_prod _ i, integral_prod_symm _ i.integral_prod_left, integral_count]
  --> ⊢ ∑ a, ∫ (x : E3) (y : Fin n → XS), G (cns ((x, a), y).1 ((x, a), y).2) = …
  exact sum_congr rfl fun s _ => integral_integral_swap (h.cons s).int
def Fk (n : ℕ) : Submodule ℝ (Cf n → ℝ) where
  carrier := {f | Dec f ∧ Anti f}
  zero_mem' := ⟨dec_zero, by simp [Anti]⟩
  add_mem' a b := ⟨a.1.add b.1, fun p x => by simp [a.2 p, b.2 p, mul_add]⟩
  smul_mem' c f a := ⟨a.1.mul' (tame_const c), fun p x => by simp [a.2 p, mul_left_comm]⟩
def FV (n : ℕ) : Type := Fk n
instance : AddCommGroup (FV n) := inferInstanceAs (AddCommGroup (Fk n))
instance : Module ℝ (FV n) := inferInstanceAs (Module ℝ (Fk n))
def ev (f : FV n) (x : Cf n) : ℝ := Subtype.val f x
@[fun_prop] lemma dec_ev (f : FV n) : Dec (ev f) := (Subtype.prop f).1
lemma anti_ev (f : FV n) : Anti (ev f) := (Subtype.prop f).2
lemma ev_add (f g : FV n) (x) : ev (f + g) x = ev f x + ev g x := rfl
lemma ev_sub (f g : FV n) (x) : ev (f - g) x = ev f x - ev g x := rfl
lemma ev_neg (f : FV n) (x) : ev (-f) x = -ev f x := rfl
lemma ev_smul (c : ℝ) (f : FV n) (x) : ev (c • f) x = c * ev f x := rfl
lemma ev_ext {f g : FV n} (h : ∀ x, ev f x = ev g x) : f = g := Subtype.ext (funext h)
@[reducible] def fcore (n) : PreInnerProductSpace.Core ℝ (FV n) where
  inner f g := ip (ev f) (ev g) / n.factorial
  conj_inner_symm f g := by simp [ip_comm]
  re_inner_nonneg f := div_nonneg (ip_nn _) (by positivity)
  add_left f g h := by rw [← add_div, ← ip_add (dec_ev _) (dec_ev _) (dec_ev _)]; /-> ⊢ ip (ev (f + g)) (ev h) / ↑n.factorial = ip (fun x => ev f x + ev g x) (ev h) / ↑n.factorial -/ rfl
  smul_left f g c := by rw [← mul_div_assoc, ← ip_mul]; /-> ⊢ ip (ev (c • f)) (ev g) / ↑n.factorial = ip (fun x => (starRingEnd ℝ) c * ev f x) (ev g) / ↑n.factorial -/ rfl
instance : SeminormedAddCommGroup (FV n) := InnerProductSpace.Core.toSeminormedAddCommGroup (c := fcore n)
instance : InnerProductSpace ℝ (FV n) := InnerProductSpace.ofCore (fcore n)
notation "⟪" a ", " b "⟫" => inner ℝ a b
lemma inner_ev (f g : FV n) : ∫ x, ev f x * ev g x = n.factorial * ⟪f, g⟫ := (mul_div_cancel₀ _ (by positivity)).symm
structure DF where
  f : E3 → ℝ
  d : Dec f
@[fun_prop] lemma dec_DF (u : DF) : Dec u.f := u.d
def sl (f : FV (n+1)) (s : Bool) (l : Cf n) (y : E3) := ev f (cns (y, s) l)
@[fun_prop] lemma dec_sl (f : FV (n+1)) (s l) : Dec (sl f s l) := ((dec_ev f).cons s).left l
lemma sgn_dec (i : Fin (n+1)) (p) : sgn (Perm.decomposeFin.symm (i, p)) = sgn (swap 0 i) * sgn p := by
  simp only [sgn, Perm.decomposeFin.symm_sign, Perm.sign_swap', eq_comm (a := i)]; push_cast; rfl
lemma Anti.cons {f : Cf (n+1) → ℝ} (h : Anti f) (y) : Anti fun l => f (cns y l) := fun p l => by
  --> ⊢ (fun l => f (cns y l)) (l ∘ ⇑p) = sgn p * (fun l => f (cns y l)) l
  have : cns y (l ∘ p) = cns y l ∘ Perm.decomposeFin.symm (0, p) := by
    funext i; /-> i : Fin (n + 1)  ⊢ cns y (l ∘ ⇑p) i = (cns y l ∘ ⇑(Perm.decomposeFin.symm (0, p))) i -/ cases i using Fin.cases <;> simp
  simp only [this, h _ _, sgn_dec]; /-> ⊢ sgn (swap 0 0) * sgn p * f (cns y l) = sgn p * f (cns y l) -/ simp [sgn]
def an0 (u : DF) (s : Bool) (f : FV (n+1)) : FV n :=
  ⟨fun l => ip u.f (sl f s l), (((dec_ev f).cons s).mul' u.d.tame.fst).part, fun p l => by
    --> ⊢ (fun l => ip u.f (sl f s l)) (l ∘ ⇑p) = sgn p * (fun l => ip u.f (sl f s l)) l
    simp only [← ip_mul']; congr 1; /-> ⊢ sl f s (l ∘ ⇑p) = fun x => sgn p * sl f s l x -/ exact funext fun y => (anti_ev f).cons _ p l⟩
def an (u : DF) (s : Bool) : FV (n+1) →ₗ[ℝ] FV n where
  toFun := an0 u s
  map_add' f g := ev_ext fun l => ip_add' (dec_sl f s l) (dec_sl g s l) u.d
  map_smul' c f := ev_ext fun l => ip_mul' (f := sl f s l) c
lemma ev_an (u s) (f : FV (n+1)) (l) : ev (an u s f) l = ip u.f (sl f s l) := rfl
def so (u : DF) (s : Bool) (y : XS) := u.f y.1 * if y.2 = s then 1 else 0
lemma dec_fin {A : Type} [Wt A] [TopologicalSpace A] [Finite A] [DiscreteTopology A] (f : A → ℝ) : Dec f :=
  ⟨continuous_of_discreteTopology, fun _ => Finite.exists_le _⟩
lemma dec_so (u s) : Dec (so u s) := u.d.tensor (dec_fin fun y => if y = s then 1 else 0)
def crF (u : XS → ℝ) (f : Cf n → ℝ) (x : Cf (n+1)) := ∑ i, sgn (swap 0 i) * (u (x i) * f (Fin.tail (x ∘ swap 0 i)))
lemma crF_eq (u) {f : Cf n → ℝ} (h : Anti f) : crF u f = fun x => (n.factorial : ℝ)⁻¹ * alt (fun x => u (x 0) * f (Fin.tail x)) x := by
  funext x
  --> x : Cf (n + 1)  ⊢ crF u f x = (↑n.factorial)⁻¹ * alt (fun x => u (x 0) * f (Fin.tail x)) x
  rw [alt, ← Perm.decomposeFin.symm.sum_comp, Fintype.sum_prod_type, mul_sum]
  --> ⊢ crF u f x = ∑ i, (↑n.factorial)⁻¹ * ∑ y, sgn (Perm.decomposeFin.symm (i, y)) * (u ((x ∘ ⇑(Perm.decomposeFin.symm (i, y))) 0) * f (Fin.tail (x ∘ ⇑(Perm.decomposeFin.symm (i, y)))))
  refine sum_congr rfl fun i _ => ?_
  --> i : Fin (n + 1);  x✝ : i ∈ univ  ⊢ sgn (swap 0 i) * (u (x i) * f (Fin.tail (x ∘ ⇑(swap 0 i)))) = …
  have this (p) : Fin.tail (x ∘ Perm.decomposeFin.symm (i, p)) = Fin.tail (x ∘ swap 0 i) ∘ p := by funext j; /-> j : Fin n  ⊢ Fin.tail (x ∘ ⇑(Perm.decomposeFin.symm (i, p))) j = (Fin.tail (x ∘ ⇑(swap 0 i)) ∘ ⇑p) j -/ simp [Fin.tail]
  have e (a b c : ℝ) (p : Perm (Fin n)) : a * sgn p * (b * (sgn p * c)) = a * (b * c) := by linear_combination a * b * c * sgn_sq p
  simp [this, h _ _, sgn_dec, e, n.factorial_ne_zero, Fintype.card_perm]
def cr (u : DF) (s : Bool) (f : FV n) : FV (n+1) := ⟨crF (so u s) (ev f), by
  --> ⊢ crF (so u s) (ev f) ∈ Fk (n + 1)
  rw [crF_eq _ (anti_ev f)]
  --> ⊢ (fun x => (↑n.factorial)⁻¹ * alt (fun x => so u s (x 0) * ev f (Fin.tail x)) x) ∈ Fk (n + 1)
  exact ⟨((dec_so u s).tail (dec_ev f)).alt.mul' (tame_const _), fun p x => by simp only [anti_alt _ p x]; /-> p : Perm (Fin (n + 1));  x : Fin (n + 1) → XS  ⊢ (↑n.factorial)⁻¹ * (sgn p * …) = sgn p * ((↑n.factorial)⁻¹ * alt (fun x => so u s (x 0) * ev f (Fin.tail x)) x) -/ ring⟩⟩
lemma ev_cr (u s) (f : FV n) : ev (cr u s f) = crF (so u s) (ev f) := rfl
lemma cr_adj (u s) (f : FV n) (g) : ⟪cr u s f, g⟫ = ⟪f, an u s g⟫ := by
  have d := ((dec_so u s).tail (dec_ev f)).mul (dec_ev g).tame
  --> d : Dec fun x => so u s (x 0) * ev f (Fin.tail x) * ev g x
  have a : ∫ x, so u s (x 0) * ev f (Fin.tail x) * ev g x = n.factorial * ⟪f, an u s g⟫ := by
    rw [i_cons d, ← inner_ev, Fintype.sum_eq_single s fun t h => by simp [so, h]]
    --> ⊢ ∫ (l : Cf n) (y : E3), so u s (cns (y, s) l 0) * ev f (Fin.tail (cns (y, s) l)) * ev g (cns (y, s) l) = ∫ (x : Cf n), ev f x * ev ((an u s) g) x
    simp only [ev_an, ip, ← integral_const_mul, sl, so, cons0, consT, if_true]
    --> ⊢ ∫ (l : Cf n) (y : E3), u.f y * 1 * ev f l * ev g (cns (y, s) l) = ∫ (x : Cf n) (a : E3), ev f x * (u.f a * ev g (cns (a, s) x))
    congr with l; congr with y; /-> l : Cf n;  y : E3  ⊢ u.f y * 1 * ev f l * ev g (cns (y, s) l) = ev f l * (u.f y * ev g (cns (y, s) l)) -/ ring
  have b (G : Cf (n+1) → ℝ) (d : Dec fun x => G x * ev g x) : ∫ x, alt G x * ev g x = (n+1).factorial * ∫ x, G x * ev g x := by
    have this (x) : alt G x * ev g x = ∑ p : Perm (Fin (n+1)), G (x ∘ p) * ev g (x ∘ p) := by simp only [alt, anti_ev g _ _]; /-> ⊢ (∑ p, sgn p * G (x ∘ ⇑p)) * ev g x = ∑ x_1, G (x ∘ ⇑x_1) * (sgn x_1 * ev g x) -/ sumring
    simp [this, i_sum _ d.perm, i_perm fun x => G x * ev g x, Fintype.card_perm]
  have c := inner_ev (cr u s f) g
  --> c : ∫ (x : Cf (n + 1)), ev (cr u s f) x * ev g x = ↑(n + 1).factorial * ⟪cr u s f, g⟫
  simp only [ev_cr, crF_eq _ (anti_ev f), mul_assoc, integral_const_mul] at c
  --> c : (↑n.factorial)⁻¹ * ∫ (a : Cf (n + 1)), alt (fun x => so u s (x 0) * ev f (Fin.tail x)) a * ev g a = ↑(n + 1).factorial * ⟪cr u s f, g⟫
  rw [b _ d, a] at c; field_simp at c; /-> c : ⟪f, (an u s) g⟫ = ⟪cr u s f, g⟫ -/ exact c.symm
lemma crF_cons (u) {f : Cf (n+1) → ℝ} (h : Anti f) (y l) : crF u f (cns y l) = u y * f l - crF u (fun l => f (cns y l)) l := by
  rw [crF, Fin.sum_univ_succ, crF, sub_eq_add_neg, ← sum_neg_distrib]
  --> ⊢ sgn (swap 0 0) * (u (cns y l 0) * f (Fin.tail (cns y l ∘ ⇑(swap 0 0)))) + ∑ i, sgn (swap 0 i.succ) * (u (cns y l i.succ) * f (Fin.tail (cns y l ∘ ⇑(swap 0 i.succ)))) = u y * f l + ∑ x, -(sgn (swap 0 x) * (u (l x) * f (cns y (Fin.tail (l ∘ ⇑(swap 0 x))))))
  refine congrArg₂ _ (by simp [sgn]) (sum_congr rfl fun i _ => ?_)
  --> i : Fin (n + 1);  x✝ : i ∈ univ
  --> ⊢ … = -(sgn (swap 0 i) * (u (l i) * f (cns y (Fin.tail (l ∘ ⇑(swap 0 i))))))
  have a : Fin.tail (cns y l ∘ swap 0 i.succ) = Function.update l i y := by
    funext j; /-> j : Fin (n + 1)  ⊢ Fin.tail (cns y l ∘ ⇑(swap 0 i.succ)) j = Function.update l i y j -/ by_cases e : j = i <;> simp [Fin.tail, swap_apply_def, e]
  have b : cns y (Fin.tail (l ∘ swap 0 i)) = Function.update l i y ∘ swap 0 i := by
    funext j; /-> j : Fin (n + 1)  ⊢ cns y (Fin.tail (l ∘ ⇑(swap 0 i))) j = (Function.update l i y ∘ ⇑(swap 0 i)) j -/ cases j using Fin.cases <;> simp [Fin.tail, Function.update_apply, swap_apply_eq_iff]
  have c : sgn (swap 0 i.succ) = -1 := by simp [sgn, (Fin.succ_ne_zero i).symm]
  simp only [a, b, h _ _, c, consS]
  --> ⊢ -1 * (u (l i) * f (Function.update l i y)) = -(sgn (swap 0 i) * (u (l i) * (sgn (swap 0 i) * f (Function.update l i y))))
  linear_combination u (l i) * f (Function.update l i y) * sgn_sq (swap 0 i)
lemma an_cr (u v s t) (f : FV (n+1)) : an u s (cr v t f) = (ip u.f v.f * if s = t then 1 else 0) • f - cr v t (an u s f) := ev_ext fun l => by
  --> ⊢ ev ((an u s) (cr v t f)) l = ev ((ip u.f v.f * if s = t then 1 else 0) • f - cr v t ((an u s) f)) l
  have : sl (cr v t f) s l = fun y => ((if s = t then 1 else 0) * ev f l) * v.f y - crF (so v t) (fun l => sl f s l y) l := by
    funext y; simp only [sl, ev_cr, crF_cons _ (anti_ev f), so]; /-> y : E3  ⊢ (v.f y * if s = t then 1 else 0) * ev f l - crF (so v t) (fun l => ev f (cns (y, s) l)) l = … - crF (so v t) (fun l => ev f (cns (y, s) l)) l -/ ring
  simp only [ev_an, this, ev_sub, ev_smul, ev_cr, crF]; iplin; /-> ⊢ (if s = t then 1 else 0) * ev f l * ip u.f v.f - ∑ x, sgn (swap 0 x) * (so v t (l x) * ip u.f (sl f s (Fin.tail (l ∘ ⇑(swap 0 x))))) = … * ev f l - ∑ x, sgn (swap 0 x) * (so v t (l x) * ip u.f (sl f s (Fin.tail (l ∘ ⇑(swap 0 x))))) -/ ring
def sl2 (f : FV (n+1+1)) (s t : Bool) (l : Cf n) (z : E3 × E3) := ev f (cns (z.1, s) (cns (z.2, t) l))
lemma Dec.cons2 {G : Cf (n+1+1) → ℝ} (h : Dec G) (s t) : Dec fun z : (E3 × E3) × Cf n => G (cns (z.1.1, s) (cns (z.1.2, t) z.2)) :=
  h.comp _ (Continuous.finCons (by fun_prop) (Continuous.finCons (by fun_prop) continuous_snd)) fun x => by
    --> ⊢ Wt.w x ≤ Wt.w (cns (x.1.1, s) (cns (x.1.2, t) x.2))
    simp only [Wt.w, Fin.sum_univ_succ (n := n), Fin.sum_univ_succ (n := n+1), cons0, consS]; /-> ⊢ ∑ x_1, |x.1.1 x_1| + ∑ x_1, |x.1.2 x_1| + ∑ x_1, (∑ x_2, |(x.2 x_1).1 x_2| + 0) ≤ ∑ x_1, |x.1.1 x_1| + 0 + (∑ x_1, |x.1.2 x_1| + 0 + ∑ x_1, (∑ x_2, |(x.2 x_1).1 x_2| + 0)) -/ linarith
@[fun_prop] lemma dec_sl2 (f : FV (n+1+1)) (s t l) : Dec (sl2 f s t l) := ((dec_ev f).cons2 s t).left l
def tp (u v : E3 → ℝ) (z : E3 × E3) := u z.1 * v z.2
lemma ev_an2 (u v s t) (f : FV (n+1+1)) (l) : ev (an v t (an u s f)) l = ip (tp u.f v.f) (sl2 f s t l) := by
  refine Eq.trans ?_ (integral_prod_symm _ ((u.d.tensor v.d).mul (dec_sl2 f s t l).tame).int).symm
  --> ⊢ ev ((an v t) ((an u s) f)) l = ∫ (y : E3) (x : E3), u.f (x, y).1 * v.f (x, y).2 * sl2 f s t l (x, y)
  simp only [ev_an, ip, sl, sl2, ← integral_const_mul]; congr with x; congr with y; /-> x y : E3  ⊢ v.f x * (u.f y * ev f (cns (y, s) (cns (x, t) l))) = u.f y * v.f x * ev f (cns (y, s) (cns (x, t) l)) -/ ring
lemma an_an (u v s t) (f : FV (n+1+1)) : an v t (an u s f) = -an u s (an v t f) := ev_ext fun l => by
  --> ⊢ ev ((an v t) ((an u s) f)) l = ev (-(an u s) ((an v t) f)) l
  rw [ev_neg, ev_an2, ev_an2, ip, ip, ← integral_neg]
  --> ⊢ ∫ (x : E3 × E3), tp u.f v.f x * sl2 f s t l x = ∫ (a : E3 × E3), -(tp v.f u.f a * sl2 f t s l a)
  erw [← integral_prod_swap]; congr with z
  --> z : E3 × E3  ⊢ tp u.f v.f z.swap * sl2 f s t l z.swap = -(tp v.f u.f z * sl2 f t s l z)
  have this (x y) : cns y (cns x l) = cns x (cns y l) ∘ swap 0 (Fin.succ 0) := by
    funext i
    --> i : Fin (n + 1 + 1)  ⊢ cns y (cns x l) i = (cns x (cns y l) ∘ ⇑(swap 0 (Fin.succ 0))) i
    refine Fin.cases ?_ (Fin.cases ?_ fun j => ?_) i <;> simp [swap_apply_def, -Fin.succ_zero_eq_one, -Fin.succ_zero_eq_one']
  simp only [tp, sl2]; rw [this, anti_ev f]; /-> ⊢ u.f z.swap.1 * v.f z.swap.2 * (sgn (swap 0 (Fin.succ 0)) * ev f (cns (z.swap.2, t) (cns (z.swap.1, s) l))) = -(v.f z.1 * u.f z.2 * ev f (cns (z.1, t) (cns (z.2, s) l))) -/ simp [sgn, mul_comm]
lemma i_sl (f : FV (n+1)) : ∑ s, ∫ l, ip (sl f s l) (sl f s l) = n.factorial * ((n+1) * ⟪f, f⟫) := by
  refine (i_cons ((dec_ev f).mul (dec_ev f).tame)).symm.trans ?_
  --> ⊢ ∫ (x : Cf (n + 1)), ev f x * ev f x = ↑n.factorial * ((↑n + 1) * ⟪f, f⟫)
  rw [inner_ev, Nat.factorial_succ]; push_cast; /-> ⊢ (↑n + 1) * ↑n.factorial * ⟪f, f⟫ = ↑n.factorial * ((↑n + 1) * ⟪f, f⟫) -/ ring
lemma dec_ipsl (f : FV (n+1)) (s) : Dec fun l => ip (sl f s l) (sl f s l) := (((dec_ev f).mul (dec_ev f).tame).cons s).part
def mulF (u : DF) (f : FV n) : FV n := ⟨fun x => (∑ i, u.f (x i).1) * ev f x,
  (dec_ev f).mul' (Tame.sum _ fun i => (u.d.tame.fst (W := Bool)).ev i), fun p x => by
    --> ⊢ (fun x => (∑ i, u.f (x i).1) * ev f x) (x ∘ ⇑p) = sgn p * (fun x => (∑ i, u.f (x i).1) * ev f x) x
    simp only [anti_ev f p, Function.comp_apply, Equiv.sum_comp p fun i => u.f (x i).1]; /-> ⊢ (∑ i, u.f (x i).1) * (sgn p * ev f x) = sgn p * ((∑ i, u.f (x i).1) * ev f x) -/ ring⟩
lemma ev_mulF (u) (f : FV n) (x) : ev (mulF u f) x = (∑ i, u.f (x i).1) * ev f x := rfl
def DF.mul (u v : DF) : DF := ⟨_, u.d.mul v.d.tame⟩
lemma an_mulF (u v s) (f : FV (n+1)) : an v s (mulF u f) = an (u.mul v) s f + mulF u (an v s f) := ev_ext fun l => by
  --> ⊢ ev ((an v s) (mulF u f)) l = ev ((an (u.mul v) s) f + mulF u ((an v s) f)) l
  have : sl (mulF u f) s l = fun y => u.f y * sl f s l y + (∑ i, u.f (l i).1) * sl f s l y := by
    funext y; /-> y : E3  ⊢ sl (mulF u f) s l y = u.f y * sl f s l y + (∑ i, u.f (l i).1) * sl f s l y -/ simp [sl, ev_mulF, Fin.sum_univ_succ, add_mul]
  simp only [ev_an, this, ev_add, ev_mulF]; iplin
  --> ⊢ (ip v.f fun x => u.f x * sl f s l x) + (∑ i, u.f (l i).1) * ip v.f (sl f s l) = ip (u.mul v).f (sl f s l) + (∑ i, u.f (l i).1) * ip v.f (sl f s l)
  simp only [ip, DF.mul, mul_assoc, mul_left_comm]
end
attribute [irreducible] an cr mulF

end
section
/-! ## Gaussian integrals -/
def pw (n : ℕ) (m x : ℝ) := (x + m) ^ n
@[fun_prop] lemma tame_pw (n m) : Tame (pw n m) := (tame_id.add (tame_const m)).pow n
lemma int_pw {a} (h : 0 < a) (n : ℕ) (m c) : Integrable fun x => (x + m) ^ n * gs a c x := ((dec_gs h c).mul' (tame_pw n m)).int
lemma d_gs (a c x) : HasDerivAt (gs a c) (-2 * a * (x - c) * gs a c x) x :=
  (((((hasDerivAt_id' x).sub_const c).fun_pow 2).const_mul (-a)).exp).congr_deriv (by simp only [gs]; push_cast; /-> ⊢ rexp (-a * (x - c) ^ 2) * (-a * (2 * (x - c) ^ 1 * 1)) = -2 * a * (x - c) * rexp (-a * (x - c) ^ 2) -/ ring)
lemma m_rec {a} (h : 0 < a) (n : ℕ) : ∫ x, x ^ (n+1) * gs a 0 x = n / (2 * a) * ∫ x, x ^ (n-1) * gs a 0 x := by
  have I (n : ℕ) : Integrable fun x => x ^ n * gs a 0 x := by simpa using int_pw h n 0 0
  have := integral_eq_zero_of_hasDerivAt_of_integrable (fun x => ((hasDerivAt_pow n x).fun_mul (d_gs a 0 x)).congr_deriv (by simp; ring)) (((I (n-1)).const_mul n).sub ((I (n+1)).const_mul (2*a))) (I n)
  --> this : ∫ (x : ℝ), ((fun x => ↑n * (x ^ (n - 1) * gs a 0 x)) - fun x => 2 * a * (x ^ (n + 1) * gs a 0 x)) x = 0
  rw [integral_sub' ((I _).const_mul _) ((I _).const_mul _), integral_const_mul, integral_const_mul] at this
  --> this : (↑n * ∫ (a_1 : ℝ), a_1 ^ (n - 1) * gs a 0 a_1) - 2 * a * ∫ (a_1 : ℝ), a_1 ^ (n + 1) * gs a 0 a_1 = 0
  field_simp; /-> ⊢ (∫ (x : ℝ), x ^ (n + 1) * gs a 0 x) * 2 * a = ↑n * ∫ (x : ℝ), x ^ (n - 1) * gs a 0 x -/ linarith
lemma m_eo {a} (h : 0 < a) (k : ℕ) : (∫ x, x ^ (2*k) * gs a 0 x) = √(π * (1/a)) * db k * (1/a)^k ∧ ∫ x, x ^ (2*k+1) * gs a 0 x = 0 := by
  induction k with
  --> ⊢ ∫ (x : ℝ), x ^ (2 * 0) * gs a 0 x = √(π * (1 / a)) * db 0 * (1 / a) ^ 0 ∧ ∫ (x : ℝ), x ^ (2 * 0 + 1) * gs a 0 x = 0
  | zero => rw [db, m_rec h]; /-> ⊢ ∫ (x : ℝ), x ^ (2 * 0) * gs a 0 x = (√(π * (1 / a)) * if 0 = 0 then 1 else (↑0 - 1 / 2) * db (0 - 1)) * (1 / a) ^ 0 ∧ ↑(2 * 0) / (2 * a) * ∫ (x : ℝ), x ^ (2 * 0 - 1) * gs a 0 x = 0 -/ simpa [gs, div_eq_mul_inv] using integral_gaussian a
  | succ k i =>
    --> i : ∫ (x : ℝ), x ^ (2 * k) * gs a 0 x = √(π * (1 / a)) * db k * (1 / a) ^ k ∧ ∫ (x : ℝ), x ^ (2 * k + 1) * gs a 0 x = 0
    --> ⊢ ∫ (x : ℝ), x ^ (2 * (k + 1)) * gs a 0 x = √(π * (1 / a)) * db (k + 1) * (1 / a) ^ (k + 1) ∧ ∫ (x : ℝ), x ^ (2 * (k + 1) + 1) * gs a 0 x = 0
    rw [show 2*(k+1) = 2*k+1+1 by ring, m_rec h (2*k+1), m_rec h (2*k+1+1), db]; simp only [Nat.add_sub_cancel, i]
    --> ⊢ ↑(2 * k + 1) / (2 * a) * (√(π * (1 / a)) * db k * (1 / a) ^ k) = (√(π * (1 / a)) * if k + 1 = 0 then 1 else (↑(k + 1) - 1 / 2) * db k) * (1 / a) ^ (k + 1) ∧ ↑(2 * k + 1 + 1) / (2 * a) * 0 = 0
    simp; /-> ⊢ (2 * ↑k + 1) / (2 * a) * (√(π * a⁻¹) * db k * (a ^ k)⁻¹) = √(π * a⁻¹) * ((↑k + 1 - 2⁻¹) * db k) * (a ^ (k + 1))⁻¹ -/ ring
lemma sum_even (f : ℕ → ℝ) (h : ∀ k, f (2*k+1) = 0) (n) : ∑ i ∈ range (n+1), f i = ∑ k ∈ range (n/2+1), f (2*k) := by
  rw [← sum_image (g := (2 * ·)) (by intro a _ b _; /-> a : ℕ;  a✝¹ : a ∈ ↑(range (n / 2 + 1));  b : ℕ;  a✝ : b ∈ ↑(range (n / 2 + 1))  ⊢ (fun x => 2 * x) a = (fun x => 2 * x) b → a = b -/ simp)]
  --> ⊢ ∑ i ∈ range (n + 1), f i = ∑ x ∈ image (fun x => 2 * x) (range (n / 2 + 1)), f x
  refine (sum_subset (by intro x; simp; omega) fun x a b => ?_).symm
  --> x : ℕ;  a : x ∈ range (n + 1);  b : x ∉ image (fun x => 2 * x) (range (n / 2 + 1))  ⊢ f x = 0
  simp at a b; /-> a : x ≤ n;  b : ∀ x_1 ≤ n / 2, ¬2 * x_1 = x -/ rw [show x = 2*(x/2)+1 by have := b (x/2); omega, h]
lemma i_shift {a} (h : 0 < a) (n : ℕ) (m y) : ∫ x, (x + m + y) ^ n * gs a 0 x = ∑ k ∈ range (n+1), (n.choose k * y ^ (n-k)) * ∫ x, (x+m) ^ k * gs a 0 x := by
  simp only [← integral_const_mul]; rw [← integral_finset_sum _ fun k _ => (int_pw h k m 0).const_mul _]
  --> ⊢ … = ∫ (a_1 : ℝ), ∑ i ∈ range (n + 1), ↑(n.choose i) * y ^ (n - i) * ((a_1 + m) ^ i * gs a 0 a_1)
  congr with x; rw [add_pow, sum_mul]; /-> x : ℝ  ⊢ ∑ i ∈ range (n + 1), (x + m) ^ i * y ^ (n - i) * ↑(n.choose i) * gs a 0 x = ∑ i ∈ range (n + 1), ↑(n.choose i) * y ^ (n - i) * ((x + m) ^ i * gs a 0 x) -/ exact sc fun _ _ => by ring
lemma i_mom0 {a} (h : 0 < a) (n : ℕ) (m) : ∫ x, (x + m) ^ n * gs a 0 x = √(π * (1/a)) * mom n m (1/a) := by
  have := i_shift h n 0 m; simp only [add_zero] at this
  --> this : ∫ (x : ℝ), (x + m) ^ n * gs a 0 x = ∑ x ∈ range (n + 1), ↑(n.choose x) * m ^ (n - x) * ∫ (x_1 : ℝ), x_1 ^ x * gs a 0 x_1
  rw [this, sum_even _ fun k => by simp [m_eo h]]; simp only [m_eo h, mom, cb, mul_sum]; /-> ⊢ ∑ x ∈ range (n / 2 + 1), ↑(n.choose (2 * x)) * m ^ (n - 2 * x) * (√(π * (1 / a)) * db x * (1 / a) ^ x) = ∑ i ∈ range (n / 2 + 1), √(π * (1 / a)) * (↑(n.choose (2 * i)) * db i * (1 / a) ^ i * m ^ (n - 2 * i)) -/ exact sc fun _ _ => by ring
def HasI (f : ℝ → ℝ) (v : ℝ) := Integrable f ∧ ∫ x, f x = v
lemma HasI.mul {f v} (h : HasI f v) (c : ℝ) : HasI (fun x => c * f x) (c * v) := ⟨h.1.const_mul c, by rw [integral_const_mul, h.2]⟩
lemma HasI.sum (n) {f : ℕ → ℝ → ℝ} {v : ℕ → ℝ} (h : ∀ i, HasI (f i) (v i)) : HasI (fun x => ∑ i ∈ range n, f i x) (∑ i ∈ range n, v i) :=
  ⟨integrable_finset_sum _ fun i _ => (h i).1, by rw [integral_finset_sum _ fun i _ => (h i).1]; /-> ⊢ ∑ i ∈ range n, ∫ (a : ℝ), f i a = ∑ i ∈ range n, v i -/ exact sc fun i _ => (h i).2⟩
lemma HasI.eq {f v} (h : HasI f v) {g : ℝ → ℝ} {w} (a : ∀ x, g x = f x) (b : v = w) : ∫ x, g x = w := by simp only [a, h.2, b]
lemma i_mom {a} (h : 0 < a) (n : ℕ) (m) : HasI (fun x => x ^ n * gs a m x) (√(π * (1/a)) * mom n m (1/a)) :=
  ⟨by simpa using int_pw h n 0 m, by rw [← i_mom0 h, ← integral_add_right_eq_self _ m]; /-> ⊢ ∫ (x : ℝ), (x + m) ^ n * gs a m (x + m) ∂volume = ∫ (x : ℝ), (x + m) ^ n * gs a 0 x -/ simp [gs]⟩
lemma mom_add {a} (h : 0 < a) (n m y) : mom n (m + y) (1/a) = ∑ k ∈ range (n+1), bn n k * y ^ k * mom (n-k) m (1/a) := by
  have := i_shift h n m y; simp only [add_assoc, i_mom0 h] at this
  --> this : √(π * (1 / a)) * mom n (m + y) (1 / a) = ∑ x ∈ range (n + 1), ↑(n.choose x) * y ^ (n - x) * (√(π * (1 / a)) * mom x m (1 / a))
  apply mul_left_cancel₀ (show √(π * (1/a)) ≠ 0 by positivity)
  --> ⊢ √(π * (1 / a)) * mom n (m + y) (1 / a) = √(π * (1 / a)) * …
  rw [this, mul_sum, ← sum_flip]; refine sc fun k l => ?_
  --> k : ℕ;  l : k < n + 1
  --> ⊢ ↑(n.choose (n - k)) * y ^ (n - (n - k)) * (√(π * (1 / a)) * mom (n - k) m (1 / a)) = √(π * (1 / a)) * (bn n k * y ^ k * mom (n - k) m (1 / a))
  rw [Nat.choose_symm (by omega), Nat.sub_sub_self (by omega), bn]; /-> ⊢ ↑(n.choose k) * y ^ k * … = √(π * (1 / a)) * (↑(n.choose k) * y ^ k * mom (n - k) m (1 / a)) -/ ring
lemma ex_pos (c j) : 0 < ex c j := lt_max_of_lt_right (by norm_num)
def pg (n : ℕ) (p : ℕ → ℝ) (a c x : ℝ) := (∑ m ∈ range n, p m * x ^ m) * gs a c x
def fn (c j f : ℕ) (x : ℝ) := pg (pl c j f) (pc c j f) (ex c j) (cen c j) x
lemma dec_pg {a} (h : 0 < a) (n p c) : Dec (pg n p a c) := (dec_gs h c).mul' (Tame.sum _ fun i => (tame_const _).mul (tame_id.pow i))
lemma dec_fn (c j f) : Dec (fn c j f) := dec_pg (ex_pos _ _) _ _ _
lemma bc_sum (c j o x) : ∑ m ∈ range (dg c j+1), bc c j o m * x ^ m = nm c j * (x + (o - cen c j)) ^ dg c j := by
  rw [add_pow, mul_sum]; /-> ⊢ … = ∑ i ∈ range (dg c j + 1), nm c j * (x ^ i * (o - cen c j) ^ (dg c j - i) * ↑((dg c j).choose i)) -/ exact sc fun _ _ => by rw [bc]; /-> x✝ : x✝¹ < dg c j + 1  ⊢ nm c j * (o - cen c j) ^ (dg c j - x✝¹) * ↑((dg c j).choose x✝¹) * x ^ x✝¹ = nm c j * (x ^ x✝¹ * (o - cen c j) ^ (dg c j - x✝¹) * ↑((dg c j).choose x✝¹)) -/ ring
lemma fn0 (c j x) : fn c j 0 x = nm c j * (x - cen c j) ^ dg c j * gs (ex c j) (cen c j) x := by
  simp only [fn, pg, pl, pc, if_true, bc_sum]; /-> ⊢ nm c j * (x + (0 - cen c j)) ^ dg c j * gs (ex c j) (cen c j) x = … -/ ring
lemma d_pg (n) (p : ℕ → ℝ) (z : ∀ m, n ≤ m → p m = 0) (a c x) : HasDerivAt (pg n p a c)
    (pg (n+1) (fun m => (m+1) * p (m+1) + 2*a*(c * p m - if m = 0 then 0 else p (m-1))) a c x) x := by
  refine ((HasDerivAt.fun_sum fun m _ => (hasDerivAt_pow m x).const_mul (p m)).fun_mul (d_gs a c x)).congr_deriv ?_
  --> ⊢ (∑ i ∈ range n, p i * (↑i * x ^ (i - 1))) * gs a c x + (∑ i ∈ range n, p i * x ^ i) * (-2 * a * (x - c) * gs a c x) = pg (n + 1) … a c x
  have A : ∑ m ∈ range n, p m * (m * x^(m-1)) = ∑ m ∈ range (n+1), (m+1) * p (m+1) * x^m := by
    rw [sum_cut (n := n+1+1) (by omega) (fun i _ h => by simp [z i h]), sum_range_succ']; simp; /-> ⊢ ∑ x_1 ∈ range (n + 1), p (x_1 + 1) * ((↑x_1 + 1) * x ^ x_1) = … -/ sumring
  have B : ∑ m ∈ range (n+1), p m * x^m = ∑ m ∈ range n, p m * x^m := by simp [sum_range_succ, z]
  have C : ∑ m ∈ range (n+1), (if m = 0 then 0 else p (m-1)) * x^m = x * ∑ m ∈ range n, p m * x^m := by simp [sum_range_succ', pow_succ]; /-> ⊢ ∑ x_1 ∈ range n, p x_1 * (x ^ x_1 * x) = x * ∑ m ∈ range n, p m * x ^ m -/ sumring
  trans ((∑ m ∈ range (n+1), (m+1) * p (m+1) * x^m) + 2*a*(c*(∑ m ∈ range (n+1), p m * x^m) - ∑ m ∈ range (n+1), (if m = 0 then 0 else p (m-1)) * x^m)) * gs a c x
  --> ⊢ … = (∑ m ∈ range (n + 1), (↑m + 1) * p (m + 1) * x ^ m + 2 * a * (c * ∑ m ∈ range (n + 1), p m * x ^ m - ∑ m ∈ range (n + 1), (if m = 0 then 0 else p (m - 1)) * x ^ m)) * gs a c x
  · rw [A, B, C]; /-> ⊢ (∑ m ∈ range (n + 1), (↑m + 1) * p (m + 1) * x ^ m) * gs a c x + … = (… + 2 * a * (c * ∑ m ∈ range n, p m * x ^ m - x * ∑ m ∈ range n, p m * x ^ m)) * gs a c x -/ ring
  --> ⊢ (∑ m ∈ range (n + 1), (↑m + 1) * p (m + 1) * x ^ m + 2 * a * (c * ∑ m ∈ range (n + 1), p m * x ^ m - ∑ m ∈ range (n + 1), (if m = 0 then 0 else p (m - 1)) * x ^ m)) * gs a c x = …
  · unfold pg; /-> ⊢ … = (∑ m ∈ range (n + 1), … m * x ^ m) * gs a c x -/ sumring
def fn' (c j : ℕ) := pg (dg c j + 1 + 1) (d1 c j) (ex c j) (cen c j)
lemma bc_z {c j m} (h : dg c j < m) : bc c j 0 m = 0 := by simp [bc, Nat.choose_eq_zero_of_lt h]
lemma d_fn (c j x) : HasDerivAt (fn c j 0) (fn' c j x) x := d_pg _ (bc c j 0) (fun _ h => bc_z h) _ _ x
lemma d_fn' (c j x) : HasDerivAt (fn' c j) (fn c j 1 x) x := d_pg _ (d1 c j) (fun _ h => by simp (disch := omega) [d1, bc_z]) _ _ x
lemma i_BW (c i f j h) {e t : ℝ} (he : 0 ≤ e) (ht : 0 ≤ t) (u y : ℝ) (k : ℕ) :
    ∫ x, fn c i f x * fn c j h x * gs e u x * gs t y x * x ^ k = BW c i f j h e u t y k := by
  have P : 0 < ex c i + ex c j + e + t := by linarith [ex_pos c i, ex_pos c j]
  simp only [BW]
  set b := ex c i * cen c i + ex c j * cen c j + e * u + t * y
  --> ⊢ … = rexp (b * b * (1 / (ex c i + ex c j + e + t)) - (ex c i * cen c i ^ 2 + ex c j * cen c j ^ 2 + e * u ^ 2 + t * y ^ 2)) * √(π * (1 / (ex c i + ex c j + e + t))) * ∑ x ∈ range (pl c i f), pc c i f x * ∑ x_1 ∈ range (pl c j h), pc c j h x_1 * mom (x + x_1 + k) (b * (1 / (ex c i + ex c j + e + t))) (1 / (ex c i + ex c j + e + t))
  set a := ex c i + ex c j + e + t
  --> ⊢ … = rexp (b * b * (1 / a) - …) * √(π * (1 / a)) * ∑ x ∈ range (pl c i f), pc c i f x * ∑ x_1 ∈ range (pl c j h), pc c j h x_1 * mom (x + x_1 + k) (b * (1 / a)) (1 / a)
  generalize hK : exp _ = K
  --> K : ℝ
  --> hK : rexp (b * b * (1 / a) - (ex c i * cen c i ^ 2 + ex c j * cen c j ^ 2 + e * u ^ 2 + t * y ^ 2)) = K
  --> ⊢ … = K * √(π * (1 / a)) * …
  refine (HasI.sum (pl c i f) fun m => HasI.sum (pl c j h) fun n => ((i_mom P (m+n+k) (b*(1/a))).mul K).mul (pc c i f m * pc c j h n)).eq (fun x => ?_) (by sumring)
  --> x : ℝ
  --> ⊢ … = ∑ i_1 ∈ range (pl c i f), ∑ i_2 ∈ range (pl c j h), pc c i f i_1 * pc c j h i_2 * (K * (x ^ (i_1 + i_2 + k) * gs a (b * (1 / a)) x))
  have : K * gs a (b*(1/a)) x = gs (ex c i) (cen c i) x * gs (ex c j) (cen c j) x * gs e u x * gs t y x := by
    simp only [← hK, gs, ← exp_add]; congr 1; field_simp; simp only [a, b]; /-> ⊢ (ex c i * cen c i + ex c j * cen c j + e * u + t * y) ^ 2 - (ex c i + ex c j + e + t) * (ex c i * cen c i ^ 2 + ex c j * cen c j ^ 2 + e * u ^ 2 + t * y ^ 2) + -((ex c i + ex c j + e + t) * x - (ex c i * cen c i + ex c j * cen c j + e * u + t * y)) ^ 2 = (ex c i + ex c j + e + t) * (-(ex c i * (x - cen c i) ^ 2) + -(ex c j * (x - cen c j) ^ 2) + -(e * (x - u) ^ 2) + -(t * (x - y) ^ 2)) -/ ring
  simp only [mul_left_comm K, this, fn, pg, pow_add]; /-> ⊢ (∑ m ∈ range (pl c i f), pc c i f m * x ^ m) * gs (ex c i) (cen c i) x * ((∑ m ∈ range (pl c j h), pc c j h m * x ^ m) * gs (ex c j) (cen c j) x) * gs e u x * gs t y x * x ^ k = ∑ x_1 ∈ range (pl c i f), ∑ x_2 ∈ range (pl c j h), pc c i f x_1 * pc c j h x_2 * (x ^ x_1 * x ^ x_2 * x ^ k * (gs (ex c i) (cen c i) x * gs (ex c j) (cen c j) x * gs e u x * gs t y x)) -/ sumring
def rw1 (c r : ℕ) (x : ℝ) := pg (rl c r) (rc c r) (ra c r) 0 (x - rp c r)
lemma ra_pos (c r) : 0 < ra c r := by unfold ra; split_ifs; /-> h✝ : r < 1275  ⊢ 0 < ex c (tr1 r) + ex c (tr2 r) -/ exacts [add_pos (ex_pos _ _) (ex_pos _ _), ex_pos _ _]
lemma rw1_one (c) {j} (h : j < 1275) : rw1 c (1275+j) = fn c j 0 := by
  funext x; /-> x : ℝ  ⊢ rw1 c (1275 + j) x = fn c j 0 x -/ simp [rw1, pg, rl, rc, ra, rp, Nat.mod_eq_of_lt h, bc_sum, fn0, gs]
lemma sum_dl {n i} (h : i < n) (f : ℕ → ℝ) : ∑ k ∈ range n, dl i k * f k = f i := by simp [dl, h]
lemma rw1_two (c) {r} (h : r < 1275) (x) : rw1 c r x = fn c (tr1 r) 0 x * fn c (tr2 r) 0 x := by
  have A (M N : ℕ) (K y : ℝ) (p q : ℕ → ℝ) : ∑ k ∈ range (M+N+1), (K * ∑ m ∈ range (M+1), ∑ n ∈ range (N+1), p m * q n * dl (m+n) k) * y^k = K * ((∑ m ∈ range (M+1), p m * y^m) * ∑ n ∈ range (N+1), q n * y^n) := by
    trans ∑ m ∈ range (M+1), ∑ n ∈ range (N+1), K * p m * q n * ∑ k ∈ range (M+N+1), dl (m+n) k * y^k
    --> ⊢ … = ∑ m ∈ range (M + 1), ∑ n ∈ range (N + 1), K * p m * q n * ∑ k ∈ range (M + N + 1), dl (m + n) k * y ^ k
    · sumring
    --> ⊢ ∑ m ∈ range (M + 1), ∑ n ∈ range (N + 1), K * p m * q n * ∑ k ∈ range (M + N + 1), dl (m + n) k * y ^ k = …
    rw [sum_mul_sum, mul_sum]; refine sc fun m a => ?_
    --> m : ℕ;  a : m < M + 1  ⊢ … = K * ∑ j ∈ range (N + 1), p m * y ^ m * (q j * y ^ j)
    rw [mul_sum]; /-> ⊢ … = ∑ i ∈ range (N + 1), K * (p m * y ^ m * (q i * y ^ i)) -/ exact sc fun n b => by rw [sum_dl (by omega)]; /-> n : ℕ;  b : n < N + 1  ⊢ K * p m * q n * y ^ (m + n) = K * (p m * y ^ m * (q n * y ^ n)) -/ ring
  have B : exp (-(ex c (tr1 r) * ex c (tr2 r) / ra c r) * (cen c (tr1 r) - cen c (tr2 r))^2) * gs (ra c r) 0 (x - rp c r) = gs (ex c (tr1 r)) (cen c (tr1 r)) x * gs (ex c (tr2 r)) (cen c (tr2 r)) x := by
    have := ex_pos c (tr1 r); have := ex_pos c (tr2 r)
    --> this✝ : 0 < ex c (tr1 r);  this : 0 < ex c (tr2 r)
    simp only [gs, ← exp_add, ra, rp, h, if_true]; congr 1; field_simp; /-> ⊢ -(ex c (tr1 r) * ex c (tr2 r) * (cen c (tr1 r) - cen c (tr2 r)) ^ 2) + -((ex c (tr1 r) + ex c (tr2 r)) * x - (ex c (tr1 r) * cen c (tr1 r) + ex c (tr2 r) * cen c (tr2 r)) - (ex c (tr1 r) + ex c (tr2 r)) * 0) ^ 2 = (ex c (tr1 r) + ex c (tr2 r)) * (-(ex c (tr1 r) * (x - cen c (tr1 r)) ^ 2) + -(ex c (tr2 r) * (x - cen c (tr2 r)) ^ 2)) -/ ring
  simp only [rw1, pg, rl, rc, h, if_true, A, bc_sum, fn0, sub_add_sub_cancel]
  --> ⊢ rexp (-(ex c (tr1 r) * ex c (tr2 r) / ra c r) * (cen c (tr1 r) - cen c (tr2 r)) ^ 2) * (nm c (tr1 r) * (x - cen c (tr1 r)) ^ dg c (tr1 r) * (nm c (tr2 r) * (x - cen c (tr2 r)) ^ dg c (tr2 r))) * gs (ra c r) 0 (x - rp c r) = nm c (tr1 r) * (x - cen c (tr1 r)) ^ dg c (tr1 r) * gs (ex c (tr1 r)) (cen c (tr1 r)) x * (nm c (tr2 r) * (x - cen c (tr2 r)) ^ dg c (tr2 r) * gs (ex c (tr2 r)) (cen c (tr2 r)) x)
  rw [mul_right_comm, B]; /-> ⊢ gs (ex c (tr1 r)) (cen c (tr1 r)) x * gs (ex c (tr2 r)) (cen c (tr2 r)) x * … = … -/ ring
def KI (t : ℝ) (f g : ℝ → ℝ) := ∫ z : ℝ × ℝ, f z.1 * g z.2 * gs t z.2 z.1
lemma gs_comm (t x y) : gs t x y = gs t y x := by unfold gs; /-> ⊢ rexp (-t * (y - x) ^ 2) = rexp (-t * (x - y) ^ 2) -/ ring_nf
lemma gs_le {t} (h : 0 ≤ t) (x y) : ‖gs t x y‖ ≤ 1 := by simp [gs]; /-> ⊢ 0 ≤ t * (y - x) ^ 2 -/ positivity
lemma KI_comm (t f g) : KI t f g = KI t g f := by
  unfold KI; erw [← integral_prod_swap]; congr with z; rw [gs_comm, mul_comm (f _)]; /-> z : ℝ × ℝ  ⊢ g z.swap.2 * f z.swap.1 * gs t z.swap.1 z.swap.2 = g z.1 * f z.2 * gs t z.2 z.1 -/ rfl
lemma KI_eq {t f g} (h : 0 ≤ t) (a : Integrable f) (b : Integrable g) : KI t f g = ∫ x, f x * ∫ y, g y * gs t y x := by
  simp only [← integral_const_mul, ← mul_assoc]
  --> ⊢ KI t f g = ∫ (x : ℝ) (a : ℝ), f x * g a * gs t a x
  exact integral_prod _ ((a.mul_prod b).mul_bdd (Continuous.aestronglyMeasurable (by unfold gs; fun_prop)) (ae_of_all _ fun _ => gs_le h _ _))
lemma i_Two (c r s) {t} (h : 0 ≤ t) : KI t (rw1 c r) (rw1 c s) = Two c r s t := by
  have I (r) : Integrable (rw1 c r) := (dec_pg (ra_pos c r) _ _ _).int.comp_sub_right _
  have p := ra_pos c r; have q := ra_pos c s
  --> p : 0 < ra c r;  q : 0 < ra c s
  rw [KI_eq h (I r) (I s), ← integral_add_right_eq_self _ (rp c r)]
  --> ⊢ ∫ (x : ℝ), rw1 c r (x + rp c r) * ∫ (y : ℝ), rw1 c s y * gs t y (x + rp c r) ∂volume = Two c r s t
  simp only [Two]
  set D := rp c r - rp c s
  set u := 1/(ra c s+t) with hu
  --> ⊢ … = rexp (-(ra c r * (ra c s * t * u) * (1 / (ra c r + ra c s * t * u))) * D ^ 2) * √(π * u) * √(π * (1 / (ra c r + ra c s * t * u))) * ∑ x ∈ range (rl c s), rc c s x * ∑ x_1 ∈ range (x + 1), bn x x_1 * (t * u) ^ x_1 * mom (x - x_1) (t * u * D) u * ∑ x ∈ range (rl c r), rc c r x * mom (x + x_1) (-(ra c s * t * u * (1 / (ra c r + ra c s * t * u)) * D)) (1 / (ra c r + ra c s * t * u))
  set a := ra c s*t*u
  --> ⊢ … = rexp (-(ra c r * a * (1 / (ra c r + a))) * D ^ 2) * √(π * u) * √(π * (1 / (ra c r + a))) * ∑ x ∈ range (rl c s), rc c s x * ∑ x_1 ∈ range (x + 1), … * ∑ x ∈ range (rl c r), rc c r x * mom (x + x_1) (-(a * (1 / (ra c r + a)) * D)) (1 / (ra c r + a))
  have A (x) : ∫ y, rw1 c s y * gs t y (x + rp c r) = gs a (-D) x * √(π*u) * ∑ n ∈ range (rl c s), rc c s n * mom n (t*u*D + t*u*x) u := by
    rw [← integral_add_right_eq_self _ (rp c s)]
    --> ⊢ ∫ (x_1 : ℝ), rw1 c s (x_1 + rp c s) * gs t (x_1 + rp c s) (x + rp c r) ∂volume = …
    refine (HasI.sum (rl c s) fun n => ((i_mom (a := ra c s+t) (by positivity) n (t*u*D+t*u*x)).mul (gs a (-D) x)).mul (rc c s n)).eq (fun y => ?_) (by rw [← hu]; /-> ⊢ ∑ i ∈ range (rl c s), rc c s i * (gs a (-D) x * (√(π * u) * mom i (t * u * D + t * u * x) u)) = … -/ sumring)
    --> y : ℝ
    --> ⊢ rw1 c s (y + rp c s) * gs t (y + rp c s) (x + rp c r) = ∑ i ∈ range (rl c s), rc c s i * (gs a (-D) x * (y ^ i * gs (ra c s + t) (t * u * D + t * u * x) y))
    have : gs a (-D) x * gs (ra c s+t) (t*u*D+t*u*x) y = gs (ra c s) 0 y * gs t (y + rp c s) (x + rp c r) := by
      simp only [gs, ← exp_add, a, u, D]; congr 1; field_simp; /-> ⊢ -(ra c s * t * (x - -(rp c r - rp c s)) ^ 2) + -((ra c s + t) * y - t * (rp c r - rp c s + x)) ^ 2 = (ra c s + t) * (-(ra c s * (y - 0) ^ 2) + -(t * (x + rp c r - (y + rp c s)) ^ 2)) -/ ring
    simp only [mul_left_comm (gs a (-D) x), this, rw1, pg, add_sub_cancel_right]; /-> ⊢ (∑ x ∈ range (rl c s), rc c s x * y ^ x) * gs (ra c s) 0 y * gs t (y + rp c s) (x + rp c r) = ∑ x_1 ∈ range (rl c s), rc c s x_1 * (y ^ x_1 * (gs (ra c s) 0 y * gs t (y + rp c s) (x + rp c r))) -/ sumring
  simp only [A, show ∀ n m y, mom n (m+y) u = _ from mom_add (by positivity), ← hu]
  --> ⊢ ∫ (x : ℝ), rw1 c r (x + rp c r) * (gs a (-D) x * √(π * u) * ∑ x_1 ∈ range (rl c s), rc c s x_1 * ∑ x_2 ∈ range (x_1 + 1), bn x_1 x_2 * (t * u * x) ^ x_2 * mom (x_1 - x_2) (t * u * D) u) ∂volume = …
  have ha : 0 ≤ a := by positivity
  clear A hu; clear_value a u D
  generalize hK : exp _ = K
  --> K : ℝ;  hK : rexp (-(ra c r * a * (1 / (ra c r + a))) * D ^ 2) = K
  --> ⊢ … = K * √(π * u) * √(π * (1 / (ra c r + a))) * …
  refine (HasI.sum (rl c s) fun n => HasI.sum (n+1) fun k => HasI.sum (rl c r) fun m => ((i_mom (a := ra c r+a) (by positivity) (m+k) (-(a*(1/(ra c r+a))*D))).mul K).mul (√(π*u) * rc c s n * bn n k * (t*u)^k * mom (n-k) (t*u*D) u * rc c r m)).eq (fun x => ?_) ?_
  --> x : ℝ
  --> ⊢ … = ∑ i ∈ range (rl c s), ∑ i_1 ∈ range (i + 1), ∑ i_2 ∈ range (rl c r), √(π * u) * rc c s i * bn i i_1 * (t * u) ^ i_1 * mom (i - i_1) (t * u * D) u * rc c r i_2 * (K * (x ^ (i_2 + i_1) * gs (ra c r + a) (-(a * (1 / (ra c r + a)) * D)) x))
  · have : K * gs (ra c r+a) (-(a*(1/(ra c r+a))*D)) x = gs (ra c r) 0 x * gs a (-D) x := by
      simp only [gs, ← exp_add, ← hK]; congr 1; field_simp; /-> ⊢ -(ra c r * a * D ^ 2) + -((ra c r + a) * x - -(a * D)) ^ 2 = (ra c r + a) * (-(ra c r * (x - 0) ^ 2) + -(a * (x - -D) ^ 2)) -/ ring
    simp only [mul_left_comm K, this, rw1, pg, add_sub_cancel_right, mul_sum]; simp only [sum_mul]
    exact sc fun _ _ => sc fun _ _ => sc fun _ _ => by ring
  --> ⊢ ∑ i ∈ range (rl c s), ∑ i_1 ∈ range (i + 1), ∑ i_2 ∈ range (rl c r), √(π * u) * rc c s i * bn i i_1 * (t * u) ^ i_1 * mom (i - i_1) (t * u * D) u * rc c r i_2 * (K * (√(π * (1 / (ra c r + a))) * mom (i_2 + i_1) (-(a * (1 / (ra c r + a)) * D)) (1 / (ra c r + a)))) = …
  · simp only [mul_sum]; /-> ⊢ … = ∑ x ∈ range (rl c s), ∑ x_1 ∈ range (x + 1), ∑ i ∈ range (rl c r), … * (rc c s x * (… * (rc c r i * mom (i + x_1) (-(a * (1 / (ra c r + a)) * D)) (1 / (ra c r + a))))) -/ exact sc fun _ _ => sc fun _ _ => sc fun _ _ => by ring
def pr (g a s : ℕ) (x : E3) := ∏ d : Fin 3, fn (cf g d) (idx g a d) (fl s d) (x d)
@[fun_prop] lemma dec_pr (g a s) : Dec (pr g a s) := dec_prod fun _ => dec_fn _ _ _
@[simp] lemma fl3 (d : Fin 3) : fl 3 d = 0 := if_neg (by omega)
def g3 (e : ℝ) (R : ℕ → ℝ) (x : E3) := exp (-e * ds x fun d => R d)
@[simp] lemma g3_z (R x) : g3 0 R x = 1 := by simp [g3]
lemma tame_g3 {e} (h : 0 ≤ e) (R) : Tame (g3 e R) := tame_exp h (by unfold ds; fun_prop) fun _ => ds_nn _ _
lemma ge_nn (r i) : 0 ≤ ge r i := abs_nonneg _
lemma i_pr (g a s b s') {e t : ℝ} (he : 0 ≤ e) (ht : 0 ≤ t) (R S) (k : ℕ → ℕ) :
    ∫ x, pr g a s x * pr g b s' x * g3 e R x * g3 t S x * ∏ d, x d ^ k d = ∏ d ∈ range 3, BW (cf g d) (idx g a d) (fl s d) (idx g b d) (fl s' d) e (R d) t (S d) (k d) := by
  simp only [prod_range, ← i_BW _ _ _ _ _ he ht, ← integral_fintype_prod_volume_eq_prod, prod_mul_distrib, pr, g3, exp_ds]
lemma ip_pr (g a s b) : ip (pr g a s) (pr g b 3) = ∏ d ∈ range 3, T2 (cf g d) (idx g a d) (fl s d) (idx g b d) 0 0 := by
  simpa [ip, T2, prod_range] using i_pr g a s b 3 le_rfl le_rfl 0 0 0
lemma SS_eq (g a b) : ip (pr g a 3) (pr g b 3) = SS g a b := by simp [ip_pr, SS, prod_range]
lemma SS_comm (g a b) : SS g a b = SS g b a := by rw [← SS_eq, ip_comm, SS_eq]
def K3 (t : ℝ) (f g : E3 → ℝ) := ∫ z : E3 × E3, f z.1 * g z.2 * exp (-t * ds z.1 z.2)
lemma K3_prod (t) (f g : Fin 3 → ℝ → ℝ) : K3 t (fun x => ∏ d, f d (x d)) (fun x => ∏ d, g d (x d)) = ∏ d, KI t (f d) (g d) := by
  simp only [K3, KI, ← i_pi2, exp_ds, prod_mul_distrib]
lemma tri_sym [HF] {α : Type} (f : ℕ → ℕ → α) (h : ∀ a b, f a b = f b a) {a b} (x : a < 1400) (y : b < 1400) : f (tr1 (tri a b)) (tr2 (tri a b)) = f a b := by
  simp only [F_tri a x b y]; /-> ⊢ f (max a b) (min a b) = f a b -/ rcases le_total a b with l | l <;> simp [l, h b a]
lemma tri_lt {a b n} (x : a < n) (y : b < n) : tri a b < tri n 0 := by
  have : (max a b + 1) * (max a b + 1 + 1) ≤ n * (n+1) := by gcongr <;> omega
  have : max a b * (max a b + 1) + 2 * max a b + 2 ≤ n * (n+1) := by linarith
  simp [tri]; /-> ⊢ max a b * (max a b + 1) / 2 + min a b < n * (n + 1) / 2 -/ omega
lemma BW_tri [HF] (c k) {i j u v} (e x : ℕ → ℝ) (a : i < 1400) (b : j < 1400) (p : u < 1400) (q : v < 1400) (he : 0 ≤ e u) (ht : 0 ≤ e v) :
    BW c (tr1 (tri i j)) 0 (tr2 (tri i j)) 0 (e (tr1 (tri u v))) (x (tr1 (tri u v))) (e (tr2 (tri u v))) (x (tr2 (tri u v))) k = BW c i 0 j 0 (e u) (x u) (e v) (x v) k := by
  simp only [F_tri i a j b, F_tri u p v q]
  --> ⊢ BW c (max i j) 0 (min i j) 0 (e (max u v)) (x (max u v)) (e (min u v)) (x (min u v)) k = …
  rcases le_total i j with l | l <;> rcases le_total u v with m | m <;> simp only [l, m, max_eq_left, max_eq_right, min_eq_left, min_eq_right, ← i_BW, he, ht] <;> (congr with x; ring)
lemma sum_wt (n) (f : ℕ → ℕ → ℝ) (h : ∀ i < n, ∀ j < n, f i j = f j i) : ∑ i ∈ range n, ∑ j ∈ range (i+1), wt i j * f i j = ∑ i ∈ range n, ∑ j ∈ range n, f i j := by
  induction n with
  --> h : ∀ i < 0, ∀ j < 0, f i j = f j i
  --> ⊢ ∑ i ∈ range 0, ∑ j ∈ range (i + 1), wt i j * f i j = ∑ i ∈ range 0, ∑ j ∈ range 0, f i j
  | zero => rfl
  | succ n H =>
    --> H : (∀ i < n, ∀ j < n, f i j = f j i) → ∑ i ∈ range n, ∑ j ∈ range (i + 1), wt i j * f i j = ∑ i ∈ range n, ∑ j ∈ range n, f i j
    --> h : ∀ i < n + 1, ∀ j < n + 1, f i j = f j i
    --> ⊢ ∑ i ∈ range (n + 1), ∑ j ∈ range (i + 1), wt i j * f i j = ∑ i ∈ range (n + 1), ∑ j ∈ range (n + 1), f i j
    have a : ∑ j ∈ range n, wt n j * f n j = ∑ j ∈ range n, (f n j + f j n) := sc fun j l => by rw [wt, if_neg l.ne', h n (by omega) j (by omega)]; /-> j : ℕ;  l : j < n  ⊢ 2 * f j n = f j n + f j n -/ ring
    rw [sum_range_succ, H fun i _ j _ => h i (by omega) j (by omega)]
    --> ⊢ ∑ i ∈ range n, ∑ j ∈ range n, f i j + ∑ j ∈ range (n + 1), wt n j * f n j = …
    simp only [sum_range_succ, a, sum_add_distrib]; simp [wt]; /-> ⊢ ∑ i ∈ range n, ∑ j ∈ range n, f i j + (∑ x ∈ range n, f n x + ∑ x ∈ range n, f x n + f n n) = ∑ i ∈ range n, ∑ j ∈ range n, f i j + ∑ x ∈ range n, f n x + (∑ x ∈ range n, f x n + f n n) -/ ring
lemma sum_wt' (n) (f : ℕ → ℕ → ℝ) (h : ∀ i < n, ∀ j < n, f i j = f j i) : ∑ i ∈ range n, ∑ j ∈ range n, (if j < i+1 then wt i j * f i j else 0) = ∑ i ∈ range n, ∑ j ∈ range n, f i j := by
  rw [← sum_wt n f h]; refine sc fun i l => ?_
  --> i : ℕ;  l : i < n
  --> ⊢ (∑ j ∈ range n, if j < i + 1 then wt i j * f i j else 0) = ∑ j ∈ range (i + 1), wt i j * f i j
  rw [← sum_cut (m := i+1) l fun j _ h => if_neg (by omega)]; /-> ⊢ (∑ i_1 ∈ range (i + 1), if i_1 < i + 1 then wt i i_1 * f i i_1 else 0) = ∑ j ∈ range (i + 1), wt i j * f i j -/ exact sc fun j h => if_pos h
lemma psd_wt {n} {f : ℕ → ℕ → ℝ} (p : psd n fun i j => if j < i+1 then wt i j * f i j else 0) (h : ∀ i < n, ∀ j < n, f i j = f j i) : psd n f := fun x => by
  rw [← sum_wt' n _ fun i a j b => by rw [h i a j b]; /-> i : ℕ;  a : i < n;  j : ℕ;  b : j < n  ⊢ x i * f j i * x j = x j * f j i * x i -/ ring]
  --> ⊢ 0 ≤ ∑ i ∈ range n, ∑ j ∈ range n, if j < i + 1 then wt i j * (x i * f i j * x j) else 0
  exact (p x).trans_eq (sc fun _ _ => sc fun _ _ => by dsimp only; /-> x✝² : x✝³ < n;  x✝ : x✝¹ < n  ⊢ (x x✝³ * if x✝¹ < x✝³ + 1 then wt x✝³ x✝¹ * f x✝³ x✝¹ else 0) * x x✝¹ = if x✝¹ < x✝³ + 1 then wt x✝³ x✝¹ * (x x✝³ * f x✝³ x✝¹ * x x✝¹) else 0 -/ split_ifs <;> ring)
lemma sum_dl2 (n) (f : ℕ → ℕ → ℝ) : ∑ i ∈ range n, ∑ j ∈ range n, dl i j * f i j = ∑ i ∈ range n, f i i := sc fun _ h => sum_dl h _
/-! ## The orthonormal orbitals -/
def ph (g p : ℕ) (x : E3) := ∑ b ∈ range 246, CC g p b * pr g b 3 x
@[fun_prop] lemma dec_ph (g p) : Dec (ph g p) := by unfold ph; /-> ⊢ Dec fun x => ∑ b ∈ range 246, CC g p b * pr g b 3 x -/ fun_prop
lemma ip_ph (g p) {f} (h : Dec f) : ip (ph g p) f = ∑ b ∈ range 246, CC g p b * ip (pr g b 3) f := by unfold ph; /-> ⊢ ip (fun x => ∑ b ∈ range 246, CC g p b * pr g b 3 x) f = ∑ b ∈ range 246, CC g p b * ip (pr g b 3) f -/ iplin
lemma SC_eq (g a p) : ip (ph g p) (pr g a 3) = SC g a p := by simp only [ip_ph g p (dec_pr _ _ _), SS_eq, SC, SS_comm g a]
def mat (n) (f : ℕ → ℕ → ℝ) : Matrix (Fin n) (Fin n) ℝ := Matrix.of fun i j => f i j
lemma mat_mul (n f h) : mat n f * mat n h = mat n fun i j => ∑ k ∈ range n, f i k * h k j := by ext; /-> i✝ j✝ : Fin n  ⊢ (mat n f * mat n h) i✝ j✝ = mat n (fun i j => ∑ k ∈ range n, f i k * h k j) i✝ j✝ -/ simp [mat, Matrix.mul_apply, sum_range]
lemma mat_one (n) : 1 = mat n dl := by ext; /-> i✝ j✝ : Fin n  ⊢ 1 i✝ j✝ = mat n dl i✝ j✝ -/ simp [mat, Matrix.one_apply, dl, Fin.ext_iff]
lemma mat_eq (n f h) : mat n f = mat n h ↔ ∀ i < n, ∀ j < n, f i j = h i j := by simp [← Matrix.ext_iff, mat, Fin.forall_iff, -EmbeddingLike.apply_eq_iff_eq]
lemma mat_tr (n f) : (mat n f).transpose = mat n fun i j => f j i := rfl
section
variable [HF] {g : ℕ} (G : g < 4)
include G
lemma CSC : mat 246 (CC g) * mat 246 (SC g) = 1 := by
  have z {i j} (h : i < j) : LL g j i = 0 := by rw [LL, if_pos h]
  have A : (mat 246 (LL g)).transpose * mat 246 (CC g) = (mat 246 (C0 g)).transpose := by
    simp only [mat_tr, mat_mul, mat_eq]; intro p l b _
    --> p : ℕ;  l : p < 246;  b : ℕ;  a✝ : b < 246  ⊢ ∑ k ∈ range 246, LL g k p * CC g k b = C0 g b p
    have := F_LL g G p l
    --> this : 0 < LL g p p
    rw [← sum_cut (m := p+1) l fun i _ h => by simp [z h], sum_range_succ, CC.eq_1 g p]; field_simp; /-> ⊢ ∑ x ∈ range p, LL g x p * CC g x b + (C0 g b p - ∑ x ∈ range p, LL g x p * CC g x b) = C0 g b p -/ ring
  have S (i j) : S0 g i j = S0 g j i := by
    simp only [S0, SC0, mul_sum]; rw [sum_comm]; /-> ⊢ ∑ y ∈ range 246, ∑ x ∈ range 246, C0 g x i * (SS g x y * C0 g y j) = ∑ a ∈ range 246, ∑ i_1 ∈ range 246, C0 g a j * (SS g a i_1 * C0 g i_1 i) -/ exact sc fun _ _ => sc fun _ _ => by rw [SS_comm]; /-> x✝² : x✝³ < 246;  x✝ : x✝¹ < 246  ⊢ C0 g x✝¹ i * (SS g x✝³ x✝¹ * C0 g x✝³ j) = C0 g x✝³ j * (SS g x✝³ x✝¹ * C0 g x✝¹ i) -/ ring
  have B : (mat 246 (LL g)).transpose * mat 246 (LL g) = (mat 246 (C0 g)).transpose * (mat 246 (SS g) * (mat 246 (C0 g)).transpose.transpose) := by
    simp only [mat_tr, mat_mul, mat_eq]; intro j l i m
    --> j : ℕ;  l : j < 246;  i : ℕ;  m : i < 246
    --> ⊢ ∑ k ∈ range 246, LL g k j * LL g k i = ∑ k ∈ range 246, C0 g k j * ∑ k_1 ∈ range 246, SS g k k_1 * C0 g k_1 i
    change _ = S0 g j i
    --> ⊢ ∑ k ∈ range 246, LL g k j * LL g k i = S0 g j i
    wlog h : j ≤ i generalizing i j
    --> this : ∀ j < 246, ∀ i < 246, j ≤ i → ∑ k ∈ range 246, LL g k j * LL g k i = S0 g j i;  h : ¬j ≤ i
    · rw [S, ← this i m j l (by omega)]; /-> ⊢ ∑ k ∈ range 246, LL g k j * LL g k i = ∑ k ∈ range 246, LL g k i * LL g k j -/ sumring
    --> h : j ≤ i
    have p := (F_LL g G j l).ne'
    --> p : LL g j j ≠ 0
    rw [LL, if_neg (by omega), div_sqrt] at p
    --> p : √(S0 g j j - ∑ k ∈ range j, LL g k j * LL g k j) ≠ 0
    rw [← sum_cut (m := j+1) l fun i _ h => by simp [z h], sum_range_succ, LL.eq_1 g j, LL.eq_1 g j, if_neg (by omega), if_neg (by omega), div_sqrt, mul_div_cancel₀ _ p]; /-> ⊢ ∑ x ∈ range j, LL g x j * LL g x i + (S0 g j i - ∑ k ∈ range j, LL g k j * LL g k i) = S0 g j i -/ ring
  have U : IsUnit (mat 246 (LL g)) := by
    rw [Matrix.isUnit_iff_isUnit_det, Matrix.det_of_upperTriangular (M := mat 246 (LL g)) fun i j h => z h]
    --> ⊢ IsUnit (∏ i, mat 246 (LL g) i i)
    exact (prod_pos fun (i : Fin 246) _ => F_LL g G i i.2).ne'.isUnit
  have C : mat 246 (SC g) = mat 246 (SS g) * (mat 246 (CC g)).transpose := by
    simp only [mat_tr, mat_mul, mat_eq, SC]; intros; /-> a✝¹ : i✝ < 246;  a✝ : j✝ < 246  ⊢ ∑ b ∈ range 246, CC g j✝ b * SS g i✝ b = ∑ k ∈ range 246, SS g i✝ k * CC g j✝ k -/ sumring
  apply ((Matrix.isUnit_transpose _).2 U).mul_left_cancel; apply U.mul_right_cancel
  --> ⊢ (mat 246 (LL g)).transpose * (mat 246 (CC g) * mat 246 (SC g)) * mat 246 (LL g) = (mat 246 (LL g)).transpose * 1 * mat 246 (LL g)
  simp only [mul_one, B, ← A, C, Matrix.transpose_mul, Matrix.transpose_transpose, mul_assoc]
lemma ph_ph {p q} (a : p < 246) (b : q < 246) : ip (ph g p) (ph g q) = dl p q := by
  have := CSC G; rw [mat_mul, mat_one, mat_eq] at this
  --> this : ∀ i < 246, ∀ j < 246, ∑ k ∈ range 246, CC g i k * SC g k j = dl i j
  rw [← this p a q b, ip_ph g p (dec_ph _ _)]; /-> ⊢ ∑ b ∈ range 246, CC g p b * ip (pr g b 3) (ph g q) = ∑ k ∈ range 246, CC g p k * SC g k q -/ exact sc fun _ _ => by rw [ip_comm, SC_eq]
lemma pr_ph {a} (l : a < 246) (x) : pr g a 3 x = ∑ p ∈ range 246, SC g a p * ph g p x := by
  have := mul_eq_one_comm.1 (CSC G); rw [mat_mul, mat_one, mat_eq] at this
  --> this : ∀ i < 246, ∀ j < 246, ∑ k ∈ range 246, SC g i k * CC g k j = dl i j
  trans ∑ b ∈ range 246, (∑ p ∈ range 246, SC g a p * CC g p b) * pr g b 3 x
  --> ⊢ pr g a 3 x = ∑ b ∈ range 246, (∑ p ∈ range 246, SC g a p * CC g p b) * pr g b 3 x
  · rw [← sum_dl l (pr g · 3 x)]; /-> ⊢ ∑ k ∈ range 246, dl a k * pr g k 3 x = ∑ b ∈ range 246, (∑ p ∈ range 246, SC g a p * CC g p b) * pr g b 3 x -/ exact sc fun b m => by rw [this a l b m]
  --> ⊢ ∑ b ∈ range 246, (∑ p ∈ range 246, SC g a p * CC g p b) * pr g b 3 x = ∑ p ∈ range 246, SC g a p * ph g p x
  · unfold ph; /-> ⊢ … = ∑ p ∈ range 246, SC g a p * ∑ b ∈ range 246, CC g p b * pr g b 3 x -/ sumring
lemma ip_proj (a : ℕ → ℝ) {p} (l : p < 246) : ∑ q ∈ range 246, a q * ip (ph g p) (ph g q) = a p := by
  rw [← sum_dl l a]; /-> ⊢ ∑ q ∈ range 246, a q * ip (ph g p) (ph g q) = ∑ k ∈ range 246, dl p k * a k -/ exact sc fun q m => by rw [ph_ph G l m, mul_comm]
omit G in
def ipR (g : ℕ) (f h : E3 → ℝ) := ip f h - ∑ p ∈ range 246, ip (ph g p) f * ip (ph g p) h
lemma bessel {f} (d : Dec f) : 0 ≤ ipR g f f := by
  have a := ip_nn fun x => f x - ∑ p ∈ range 246, ip (ph g p) f * ph g p x
  --> a : 0 ≤ ip (fun x => f x - ∑ p ∈ range 246, ip (ph g p) f * ph g p x) fun x => f x - ∑ p ∈ range 246, ip (ph g p) f * ph g p x
  have b := sc fun p l => congrArg (ip (ph g p) f * ·) (ip_proj G (fun p => ip (ph g p) f) l)
  --> b : ∑ i ∈ range 246, ip (ph g i) f * ∑ q ∈ range 246, ip (ph g q) f * ip (ph g i) (ph g q) = ∑ i ∈ range 246, ip (ph g i) f * ip (ph g i) f
  have c (p) := ip_comm f (ph g p)
  --> c : ∀ (p : ℕ), ip f (ph g p) = ip (ph g p) f
  revert a b; iplin; simp only [c, ipR]; /-> ⊢ 0 ≤ ip f f - ∑ x ∈ range 246, ip (ph g x) f * ip (ph g x) f - ∑ x ∈ range 246, ip (ph g x) f * (ip (ph g x) f - ∑ x_1 ∈ range 246, ip (ph g x_1) f * ip (ph g x_1) (ph g x)) → ∑ i ∈ range 246, ip (ph g i) f * ∑ q ∈ range 246, ip (ph g q) f * ip (ph g i) (ph g q) = ∑ x ∈ range 246, ip (ph g x) f * ip (ph g x) f → 0 ≤ ip f f - ∑ x ∈ range 246, ip (ph g x) f * ip (ph g x) f -/ sumlin
end

end
section
/-! ## Partial derivatives -/
open Function
def pd (d : Fin 3) (f : E3 → ℝ) (x : E3) : ℝ := lineDeriv ℝ f x (Pi.single d 1)
@[fun_prop] def D1 (f : E3 → ℝ) : Prop := Dec f ∧ ∀ d, Dec (pd d f) ∧ ∀ x, HasLineDerivAt ℝ f (pd d f x) x (Pi.single d 1)
section
variable {f g : E3 → ℝ}
lemma D1.dec (h : D1 f) : Dec f := h.1
@[fun_prop] lemma D1.dpd (h : D1 f) (d) : Dec (pd d f) := (h.2 d).1
lemma D1.mk' (a : Dec f) {f' : Fin 3 → E3 → ℝ} (c : ∀ d x, HasLineDerivAt ℝ f (f' d x) x (Pi.single d 1)) (b : ∀ d, Dec (f' d)) : D1 f ∧ ∀ d, pd d f = f' d := by
  have e (d) : pd d f = f' d := funext fun x => (c d x).lineDeriv
  exact ⟨⟨a, fun d => e d ▸ ⟨b d, c d⟩⟩, e⟩
lemma D1.lin (a : D1 f) (b : D1 g) (c : ℝ) : D1 (fun x => f x + c * g x) ∧ ∀ d, pd d (fun x => f x + c * g x) = fun x => pd d f x + c * pd d g x :=
  D1.mk' (a.1.add (b.1.mul' (tame_const c))) (fun d x => HasDerivAt.add ((a.2 d).2 x) (HasDerivAt.const_mul c ((b.2 d).2 x))) fun d => (a.dpd d).add ((b.dpd d).mul' (tame_const c))
lemma D1.sum (n) (c : ℕ → ℝ) {f : ℕ → E3 → ℝ} (b : ∀ i, D1 (f i)) : D1 (fun x => ∑ i ∈ range n, c i * f i x) ∧ ∀ d, pd d (fun x => ∑ i ∈ range n, c i * f i x) = fun x => ∑ i ∈ range n, c i * pd d (f i) x :=
  D1.mk' (Dec.sum _ fun i => (b i).1.mul' (tame_const _)) (fun d x => HasDerivAt.fun_sum fun i _ => HasDerivAt.const_mul _ (((b i).2 d).2 x)) fun d => Dec.sum _ fun i => ((b i).dpd d).mul' (tame_const _)
lemma ibp {V : Type} [NormedAddCommGroup V] [NormedSpace ℝ V] [FiniteDimensional ℝ V] [MeasureSpace V] [BorelSpace V] [(volume : Measure V).IsAddHaarMeasure] [Wt V] [Good V]
    {f f' g g' : V → ℝ} {v : V} (a : Dec f) (b : Dec f') (c : Tame g) (d : Tame g') (p : ∀ x, HasLineDerivAt ℝ f (f' x) x v) (q : ∀ x, HasLineDerivAt ℝ g (g' x) x v) : ip f g' = -ip f' g :=
  integral_bilinear_hasLineDerivAt_right_eq_neg_left_of_integrable (B := ContinuousLinearMap.mul ℝ ℝ) (b.mul c).int (a.mul d).int (a.mul c).int (fun x _ => p x) fun x _ => q x
/-! ## An upper bound on the Green function -/
def dot (p x : E3) := ∑ d, p d * x d
def cs (p x : E3) := cos (dot p x)
def sn' (p x : E3) := sin (dot p x)
lemma D1.cs (h : D1 f) (d p) : ip (pd d f) (cs p) = p d * ip f (sn' p) ∧ ip (pd d f) (sn' p) = -p d * ip f (cs p) := by
  have a : Tame (Numerics.cs p) := tame_bd (by unfold Numerics.cs dot; fun_prop) 1 fun _ => abs_cos_le_one _
  have b : Tame (sn' p) := tame_bd (by unfold sn' dot; fun_prop) 1 fun _ => abs_sin_le_one _
  have D (x : E3) : HasDerivAt (fun t : ℝ => dot p (x + t • Pi.single d 1)) (p d) 0 := by
    simpa [dot, mul_add, sum_add_distrib, Pi.single_apply] using (hasDerivAt_id' (0:ℝ)).const_mul (p d)
  have A := ibp h.1 (h.dpd d) a ((tame_const (-p d)).mul b) (h.2 d).2 fun x => (D x).cos.congr_deriv (by simp [sn', mul_comm])
  --> A : (ip f fun x => -p d * sn' p x) = -ip (pd d f) (Numerics.cs p)
  have B := ibp h.1 (h.dpd d) b ((tame_const (p d)).mul a) (h.2 d).2 fun x => (D x).sin.congr_deriv (by simp [Numerics.cs, mul_comm])
  --> B : (ip f fun x => p d * Numerics.cs p x) = -ip (pd d f) (sn' p)
  rw [ip_mul'] at A B; /-> A : -p d * ip f (sn' p) = -ip (pd d f) (Numerics.cs p);  B : p d * ip f (Numerics.cs p) = -ip (pd d f) (sn' p) -/ constructor <;> linarith
def PF (f g : E3 → ℝ) (p : E3) := ∫ z : E3 × E3, f z.1 * g z.2 * cos (dot p z.1 - dot p z.2)
lemma int_bd {V : Type} [MeasurableSpace V] {μ : Measure V} {f : V → ℝ} (a : Integrable f μ) {g : V → ℝ} (b : ∀ x, |g x| ≤ 1) (m : Measurable g) : Integrable (fun x => f x * g x) μ :=
  a.mul_bdd m.aestronglyMeasurable (ae_of_all _ b)
lemma PF_eq (a : Integrable f) (b : Integrable g) (p) : PF f g p = ip f (cs p) * ip g (cs p) + ip f (sn' p) * ip g (sn' p) := by
  have c {f : E3 → ℝ} (a : Integrable f) := int_bd a (g := cs p) (fun _ => abs_cos_le_one _) (by unfold cs dot; /-> a✝ : Integrable f✝ volume  ⊢ Measurable fun x => cos (∑ d, p d * x d) -/ fun_prop)
  --> c : ∀ {f : E3 → ℝ}, Integrable f volume → Integrable (fun x => f x * cs p x) volume
  have s {f : E3 → ℝ} (a : Integrable f) := int_bd a (g := sn' p) (fun _ => abs_sin_le_one _) (by unfold sn' dot; /-> a✝ : Integrable f✝ volume  ⊢ Measurable fun x => sin (∑ d, p d * x d) -/ fun_prop)
  --> s : ∀ {f : E3 → ℝ}, Integrable f volume → Integrable (fun x => f x * sn' p x) volume
  simp only [ip, ← integral_prod_mul]; rw [← integral_add ((c a).mul_prod (c b)) ((s a).mul_prod (s b))]
  --> ⊢ PF f g p = ∫ (a : E3 × E3), f a.1 * cs p a.1 * (g a.2 * cs p a.2) + f a.1 * sn' p a.1 * (g a.2 * sn' p a.2) ∂volume.prod volume
  refine integral_congr_ae (ae_of_all _ fun z => ?_); simp only [cos_sub, cs, sn']; /-> z : E3 × E3  ⊢ f z.1 * g z.2 * (cos (dot p z.1) * cos (dot p z.2) + sin (dot p z.1) * sin (dot p z.2)) = f z.1 * cos (dot p z.1) * (g z.2 * cos (dot p z.2)) + f z.1 * sin (dot p z.1) * (g z.2 * sin (dot p z.2)) -/ ring
lemma dec_g {t} (h : 0 < t) (c : E3) : Dec fun p => exp (-t * ds p c) := by simp only [exp_ds]; /-> ⊢ Dec fun p => ∏ d, gs t (c d) (p d) -/ exact dec_prod fun _ => dec_gs h _
lemma i_gcos {t} (h : 0 < t) (x y : E3) : ∫ p, exp (-t * ds p 0) * cos (dot p x - dot p y) = √(π/t)^3 * exp (-(1/(4*t)) * ds x y) := by
  have hb : (-(t:ℂ)).re < 0 := by simpa
  let F (d : Fin 3) (p : ℝ) := Complex.exp (-t * p^2 + (Complex.I * (x d - y d)) * p + 0)
  have A (d) : ∫ p, F d p = ((√(π/t) * gs (1/(4*t)) (y d) (x d) : ℝ) : ℂ) := by
    rw [integral_cexp_quadratic hb, sqrt_eq_rpow, Complex.ofReal_mul, Complex.ofReal_cpow (by positivity)]
    --> ⊢ (↑π / - -↑t) ^ (1 / 2) * Complex.exp (0 - (Complex.I * (↑(x d) - ↑(y d))) ^ 2 / (4 * -↑t)) = ↑(π / t) ^ ↑(1 / 2) * ↑(gs (1 / (4 * t)) (y d) (x d))
    simp [gs, mul_pow]; left; /-> ⊢ Complex.exp (-((↑(x d) - ↑(y d)) ^ 2 / (4 * ↑t))) = Complex.exp (-((↑t)⁻¹ * 4⁻¹ * (↑(x d) - ↑(y d)) ^ 2)) -/ ring_nf
  have B := integral_re (Integrable.fintype_prod (f := F) fun d => integrable_cexp_quadratic' hb _ _)
  --> B : (∫ (x : Fin 3 → ℝ), RCLike.re (∏ i, F i (x i)) ∂Measure.pi fun d => volume) = RCLike.re (∫ (x : Fin 3 → ℝ), ∏ i, F i (x i) ∂Measure.pi fun d => volume)
  rw [integral_fintype_prod_eq_prod] at B
  --> B : … = RCLike.re (∏ i, ∫ (x : ℝ), F i x)
  simp only [A, ← Complex.ofReal_prod, RCLike.re_to_complex, Complex.ofReal_re] at B
  --> B : (∫ (x : Fin 3 → ℝ), (∏ i, F i (x i)).re ∂Measure.pi fun d => volume) = ∏ i, √(π / t) * gs (1 / (4 * t)) (y i) (x i)
  rw [prod_mul_distrib, ← exp_ds, Fin.prod_const] at B
  --> B : … = √(π / t) ^ 3 * rexp (-(1 / (4 * t)) * ds x y)
  rw [← B]; congr with p
  --> p : E3  ⊢ rexp (-t * ds p 0) * cos (dot p x - dot p y) = (∏ i, F i (p i)).re
  simp [F, ← Complex.exp_sum, Complex.exp_re, sq, ds, dot, mul_sum, ← sum_sub_distrib, mul_sub, mul_comm _ (p _)]
lemma PF_int (a : Integrable f) (b : Integrable g) {t} (h : 0 < t) : Integrable (fun p => exp (-t * ds p 0) * PF f g p) ∧ ∫ p, exp (-t * ds p 0) * PF f g p = √(π/t)^3 * K3 (1/(4*t)) f g := by
  have I := int_bd ((dec_g h 0).int.mul_prod (a.mul_prod b)) (g := fun z => cos (dot z.1 z.2.1 - dot z.1 z.2.2)) (fun _ => abs_cos_le_one _) (by unfold dot; /-> ⊢ Measurable fun z => cos (∑ d, z.1 d * z.2.1 d - ∑ d, z.1 d * z.2.2 d) -/ fun_prop)
  --> I : Integrable (fun x => rexp (-t * ds x.1 0) * (f x.2.1 * g x.2.2) * cos (dot x.1 x.2.1 - dot x.1 x.2.2)) (volume.prod (volume.prod volume))
  simp only [PF, K3, ← integral_const_mul]
  --> ⊢ Integrable (fun p => ∫ (a : E3 × E3), rexp (-t * ds p 0) * (f a.1 * g a.2 * cos (dot p a.1 - dot p a.2))) volume ∧ ∫ (p : E3) (a : E3 × E3), rexp (-t * ds p 0) * (f a.1 * g a.2 * cos (dot p a.1 - dot p a.2)) = ∫ (a : E3 × E3), √(π / t) ^ 3 * (f a.1 * g a.2 * rexp (-(1 / (4 * t)) * ds a.1 a.2))
  simp only [mul_assoc (exp _)] at I
  --> I : Integrable (fun x => rexp (-t * ds x.1 0) * (f x.2.1 * g x.2.2 * cos (dot x.1 x.2.1 - dot x.1 x.2.2))) (volume.prod (volume.prod volume))
  refine ⟨I.integral_prod_left, (integral_integral_swap I).trans ?_⟩
  --> ⊢ ∫ (y : E3 × E3) (x : E3), rexp (-t * ds x 0) * (f y.1 * g y.2 * cos (dot x y.1 - dot x y.2)) = …
  congr with z; rw [mul_left_comm, ← i_gcos h, ← integral_const_mul]; congr with p; /-> z : E3 × E3;  p : E3  ⊢ rexp (-t * ds p 0) * (f z.1 * g z.2 * cos (dot p z.1 - dot p z.2)) = f z.1 * g z.2 * (rexp (-t * ds p 0) * cos (dot p z.1 - dot p z.2)) -/ ring
structure Pc (f : E3 → ℝ) : Prop where
  i : Integrable f
  m : Measurable f
  b : ∃ C, ∀ x, |f x| ≤ C
  c : ∀ᵐ x, ContinuousAt f x
lemma Dec.pc (h : Dec f) : Pc f := ⟨h.int, h.1.measurable, h.bd, ae_of_all _ fun _ => h.1.continuousAt⟩
lemma Pc.sum (n) (c : ℕ → ℝ) {f : ℕ → E3 → ℝ} (h : ∀ i, Pc (f i)) : Pc fun x => ∑ i ∈ range n, c i * f i x := by
  choose C b using fun i => (h i).b
  --> C : ℕ → ℝ;  b : ∀ (i : ℕ) (x : E3), |f i x| ≤ C i
  refine ⟨integrable_finset_sum _ fun i _ => (h i).i.const_mul _, Finset.measurable_sum _ fun i _ => (h i).m.const_mul _, ⟨∑ i ∈ range n, |c i| * C i, fun x => (abs_sum_le_sum_abs _ _).trans (sle fun i _ => by grw [abs_mul, b])⟩, ?_⟩
  --> ⊢ ∀ᵐ (x : E3), ContinuousAt (fun x => ∑ i ∈ range n, c i * f i x) x
  filter_upwards [ae_all_iff.2 fun i => (h i).c] with x h using tendsto_finset_sum _ fun i _ => (h i).const_mul _
open Filter Topology
lemma PF_lim0 (a : Integrable f) (b : Pc g) : Tendsto (fun t => ∫ p, exp (-t * ds p 0) * PF f g p) (𝓝[>] 0) (𝓝 ((2*π)^3 * ip f g)) := by
  obtain ⟨C, hC⟩ := b.b
  --> C : ℝ;  hC : ∀ (x : E3), |g x| ≤ C
  have m := b.m
  --> m : Measurable g
  have I := a.mul_prod (dec_g (t := 1/4) (by norm_num) 0).int
  --> I : Integrable (fun z => f z.1 * rexp (-(1 / 4) * ds z.2 0)) (volume.prod volume)
  have J (t) : Integrable (fun z : E3 × E3 => f z.1 * exp (-(1/4) * ds z.2 0) * g (z.1 + √t • z.2)) (volume.prod volume) := I.mul_bdd (Measurable.aestronglyMeasurable (by fun_prop)) (ae_of_all _ fun _ => hC _)
  have T := tendsto_integral_filter_of_dominated_convergence (l := 𝓝[>] (0:ℝ)) (f := fun z : E3 × E3 => (f z.1 * g z.1) * exp (-(1/4) * ds z.2 0)) _ (.of_forall fun t => (J t).1) (.of_forall fun t => ae_of_all _ fun z => by rw [norm_mul]; exact mul_le_mul_of_nonneg_left (hC _) (norm_nonneg _)) (I.norm.mul_const C) (by
    --> ⊢ ∀ᵐ (a : E3 × E3) ∂volume.prod volume, Tendsto (fun n => f a.1 * rexp (-(1 / 4) * ds a.2 0) * g (a.1 + √n • a.2)) (𝓝[>] 0) (𝓝 (f a.1 * g a.1 * rexp (-(1 / 4) * ds a.2 0)))
    filter_upwards [Measure.quasiMeasurePreserving_fst.ae b.c] with z h
    --> z : E3 × E3;  h : ContinuousAt g z.1
    --> ⊢ Tendsto (fun n => f z.1 * rexp (-(1 / 4) * ds z.2 0) * g (z.1 + √n • z.2)) (𝓝[>] 0) (𝓝 (f z.1 * g z.1 * rexp (-(1 / 4) * ds z.2 0)))
    rw [mul_right_comm]
    --> ⊢ Tendsto … (𝓝[>] 0) (𝓝 (f z.1 * rexp (-(1 / 4) * ds z.2 0) * g z.1))
    exact (h.tendsto.comp ((Continuous.tendsto' (f := fun t => z.1 + √t • z.2) (by fun_prop) 0 _ (by simp)).mono_left nhdsWithin_le_nhds)).const_mul _)
  --> T : Tendsto (fun n => ∫ (a : E3 × E3), f a.1 * rexp (-(1 / 4) * ds a.2 0) * g (a.1 + √n • a.2) ∂volume.prod volume) (𝓝[>] 0) (𝓝 (∫ (a : E3 × E3), f a.1 * g a.1 * rexp (-(1 / 4) * ds a.2 0) ∂volume.prod volume))
  have V := i_gcos (t := 1/4) (by norm_num) 0 0
  --> V : ∫ (p : E3), rexp (-(1 / 4) * ds p 0) * cos (dot p 0 - dot p 0) = √(π / (1 / 4)) ^ 3 * rexp (-(1 / (4 * (1 / 4))) * ds 0 0)
  simp only [sub_self, cos_zero, mul_one, show ds 0 0 = 0 by simp [ds], mul_zero, exp_zero] at V
  --> V : ∫ (p : E3), rexp (-(1 / 4) * ds p 0) = √(π / (1 / 4)) ^ 3
  rw [integral_prod_mul (fun x => f x * g x) (fun x => exp (-(1/4) * ds x 0)), V] at T
  --> T : Tendsto … (𝓝[>] 0) (𝓝 ((∫ (x : E3), f x * g x ∂volume) * √(π / (1 / 4)) ^ 3))
  have e : 2*π = √π * √(π/(1/4)) := by rw [← sqrt_mul pi_pos.le, ← sqrt_sq two_pi_pos.le]; /-> ⊢ √((2 * π) ^ 2) = √(π * (π / (1 / 4))) -/ ring_nf
  convert (T.const_mul (√π^3)).congr' ?_ using 2
  --> ⊢ (2 * π) ^ 3 * ip f g = √π ^ 3 * ((∫ (x : E3), f x * g x ∂volume) * √(π / (1 / 4)) ^ 3)
  · rw [e, ip]; /-> ⊢ (√π * √(π / (1 / 4))) ^ 3 * ∫ (x : E3), f x * g x = … -/ ring
  --> ⊢ (fun x => √π ^ 3 * ∫ (a : E3 × E3), f a.1 * rexp (-(1 / 4) * ds a.2 0) * g (a.1 + √x • a.2) ∂volume.prod volume) =ᶠ[𝓝[>] 0] fun t => …
  filter_upwards [self_mem_nhdsWithin] with t (h : 0 < t)
  --> t : ℝ;  h : 0 < t
  --> ⊢ √π ^ 3 * ∫ (a : E3 × E3), f a.1 * rexp (-(1 / 4) * ds a.2 0) * g (a.1 + √t • a.2) ∂volume.prod volume = …
  have s := sqrt_pos.2 h
  --> s : 0 < √t
  erw [(PF_int a b.i h).2, integral_prod _ (J t), K3, integral_prod _ (int_bd (a.mul_prod b.i) (fun z => by have := ds_nn z.1 z.2; simp; positivity) (by unfold ds; /-> ⊢ Measurable fun z => rexp (-(1 / (4 * t)) * ∑ d, (z.1 d - z.2 d) ^ 2) -/ fun_prop))]
  --> ⊢ √π ^ 3 * ∫ (x : E3) (y : E3), f (x, y).1 * rexp (-(1 / 4) * ds (x, y).2 0) * g ((x, y).1 + √t • (x, y).2) = √(π / t) ^ 3 * ∫ (x : E3) (y : E3), f (x, y).1 * g (x, y).2 * rexp (-(1 / (4 * t)) * ds (x, y).1 (x, y).2)
  rw [← integral_const_mul, ← integral_const_mul]; congr with x
  --> x : E3  ⊢ √π ^ 3 * ∫ (y : E3), … = √(π / t) ^ 3 * ∫ (y : E3), …
  have := Measure.integral_comp_smul_of_nonneg volume (fun y => f x * g (x+y) * exp (-(1/(4*t)) * ds x (x+y))) √t (hR := s.le)
  --> this : ∫ (x_1 : E3), f x * g (x + √t • x_1) * rexp (-(1 / (4 * t)) * ds x (x + √t • x_1)) = (√t ^ Module.finrank ℝ E3)⁻¹ • ∫ (x_1 : E3), f x * g (x + x_1) * rexp (-(1 / (4 * t)) * ds x (x + x_1))
  rw [integral_add_left_eq_self (fun y => f x * g y * exp (-(1/(4*t)) * ds x y)), Module.finrank_fin_fun, smul_eq_mul] at this
  --> this : … = (√t ^ 3)⁻¹ * ∫ (x_1 : E3), f x * g x_1 * rexp (-(1 / (4 * t)) * ds x x_1) ∂volume
  rw [sqrt_div pi_pos.le, div_pow, div_eq_mul_inv (_^3), mul_assoc, ← this]; congr with y
  --> y : E3  ⊢ … = f x * g (x + √t • y) * rexp (-(1 / (4 * t)) * ds x (x + √t • y))
  rw [mul_right_comm]; congr 2; simp [ds, mul_pow, h.le, ← mul_sum]; /-> ⊢ 4⁻¹ * ∑ x, y x ^ 2 = t⁻¹ * 4⁻¹ * (t * ∑ i, y i ^ 2) -/ field_simp
lemma PF_lim (a : Integrable f) (b : Integrable g) {t} (h : 0 < t) : Tendsto (fun s => ∫ p, exp (-(t+s) * ds p 0) * PF f g p) (𝓝[>] 0) (𝓝 ((2*π)^3 * (√(1/(4*t)/π)^3 * K3 (1/(4*t)) f g))) := by
  have e : 2*π * √(1/(4*t)/π) = √(π/t) := by rw [← sqrt_sq two_pi_pos.le, ← sqrt_mul (sq_nonneg _)]; congr 1; field_simp; /-> ⊢ 2 ^ 2 = 4 -/ ring
  rw [← mul_assoc, ← mul_pow, e, ← (PF_int a b h).2]
  --> ⊢ Tendsto … (𝓝[>] 0) (𝓝 (∫ (p : E3), rexp (-t * ds p 0) * PF f g p))
  refine tendsto_integral_filter_of_dominated_convergence _ (eventually_nhdsWithin_of_forall fun s i => (PF_int a b (add_pos h i)).1.1) (eventually_nhdsWithin_of_forall fun s (i : 0 < s) => ae_of_all _ fun p => ?_) (PF_int a b h).1.norm (ae_of_all _ fun p => (Continuous.tendsto' (by fun_prop) 0 _ (by simp)).mono_left nhdsWithin_le_nhds)
  --> s : ℝ;  i : 0 < s;  p : E3  ⊢ ‖rexp (-(t + s) * ds p 0) * PF f g p‖ ≤ ‖rexp (-t * ds p 0) * PF f g p‖
  have := ds_nn p 0
  --> this : 0 ≤ ds p 0
  simp only [norm_mul, norm_eq_abs, abs_exp]; gcongr; /-> ⊢ t ≤ t + s -/ linarith
def Kf (f g : E3 → ℝ) := 0.499952 * ∑ d, ip (pd d f) (pd d g) + 0.25 * ip f g
def Gf (f g : E3 → ℝ) := ∑ t ∈ range 21, gw t * K3 (gt t) f g + 0.0000000003 * ip f g
def GS (r : ℕ) (z : ℝ) := ∑ i ∈ range 21, gc r i * exp (-ge r i * z)
lemma green [HF] (H : ∀ z ≥ 0, 1/(0.499952*z+0.25) ≤ GS 2 z + 0.0000000003) (a : Pc f) (b : D1 g) : 2 * ip f g ≤ Kf g g + Gf f f := by
  have P (t) (h : t ∈ range 21) := (F_pos t (mem_range.1 h)).1
  --> P : ∀ t ∈ range 21, 0 < ge 2 t
  have := le_of_tendsto_of_tendsto ((PF_lim0 a.i b.1.pc).const_mul 2) ((((tendsto_finset_sum univ fun d _ => PF_lim0 (b.dpd d).int (b.dpd d).pc).const_mul 0.499952).add ((PF_lim0 b.1.int b.1.pc).const_mul 0.25)).add ((tendsto_finset_sum _ fun t h => (PF_lim a.i a.i (P t h)).const_mul (gc 2 t)).add ((PF_lim0 a.i a).const_mul 0.0000000003))) (eventually_nhdsWithin_of_forall fun s (h : 0 < s) => ?_)
  --> this : 2 * ((2 * π) ^ 3 * ip f g) ≤ 0.499952 * ∑ c, (2 * π) ^ 3 * ip (pd c g) (pd c g) + 0.25 * ((2 * π) ^ 3 * ip g g) + (∑ c ∈ range 21, gc 2 c * ((2 * π) ^ 3 * (√(1 / (4 * ge 2 c) / π) ^ 3 * K3 (1 / (4 * ge 2 c)) f f)) + 3e-10 * ((2 * π) ^ 3 * ip f f))
  · apply le_of_mul_le_mul_left _ (pow_pos two_pi_pos 3); unfold Kf Gf gw gt; revert this; sumlin
  --> s : ℝ;  h : 0 < s
  --> ⊢ (fun x => 2 * ∫ (p : E3), rexp (-x * ds p 0) * PF f g p) s ≤ (fun x => ((0.499952 * ∑ c, ∫ (p : E3), rexp (-x * ds p 0) * PF (pd c g) (pd c g) p) + 0.25 * ∫ (p : E3), rexp (-x * ds p 0) * PF g g p) + ((∑ c ∈ range 21, gc 2 c * ∫ (p : E3), rexp (-(ge 2 c + x) * ds p 0) * PF f f p) + 3e-10 * ∫ (p : E3), rexp (-x * ds p 0) * PF f f p)) s
  let HI (f : E3 → ℝ) (v : ℝ) := Integrable f ∧ ∫ x, f x = v
  have ad {f g v w} (a : HI f v) (b : HI g w) : HI (fun x => f x + g x) (v+w) := ⟨a.1.add b.1, by rw [integral_add a.1 b.1, a.2, b.2]⟩
  have mu {f v} (c : ℝ) (a : HI f v) : HI (fun x => c * f x) (c*v) := ⟨a.1.const_mul c, by rw [integral_const_mul, a.2]⟩
  have su {ι : Type} (s : Finset ι) {f : ι → E3 → ℝ} {v : ι → ℝ} (a : ∀ i ∈ s, HI (f i) (v i)) : HI (fun x => ∑ i ∈ s, f i x) (∑ i ∈ s, v i) := ⟨integrable_finset_sum _ fun i h => (a i h).1, (integral_finset_sum _ fun i h => (a i h).1).trans (sum_congr rfl fun i h => (a i h).2)⟩
  have B {f g : E3 → ℝ} (a : Integrable f) (b : Integrable g) {s} (h : 0 < s) : HI (fun p => exp (-s * ds p 0) * PF f g p) (∫ p, exp (-s * ds p 0) * PF f g p) := ⟨(PF_int a b h).1, rfl⟩
  have L := mu 2 (B a.i b.1.int h)
  --> L : HI (fun x => 2 * (rexp (-s * ds x 0) * PF f g x)) (2 * ∫ (p : E3), rexp (-s * ds p 0) * PF f g p)
  have R := ad (ad (mu 0.499952 (su univ fun d _ => B (b.dpd d).int (b.dpd d).int h)) (mu 0.25 (B b.1.int b.1.int h))) (ad (su _ fun t i => mu (gc 2 t) (B a.i a.i (add_pos (P t i) h))) (mu 0.0000000003 (B a.i a.i h)))
  refine L.2.ge.trans (le_trans (integral_mono L.1 R.1 fun p => ?_) R.2.le)
  --> p : E3
  --> ⊢ 2 * (rexp (-s * ds p 0) * PF f g p) ≤ 0.499952 * ∑ i, rexp (-s * ds p 0) * PF (pd i g) (pd i g) p + 0.25 * (rexp (-s * ds p 0) * PF g g p) + (∑ i ∈ range 21, gc 2 i * (rexp (-(ge 2 i + s) * ds p 0) * PF f f p) + 3e-10 * (rexp (-s * ds p 0) * PF f f p))
  have z := ds_nn p 0
  --> z : 0 ≤ ds p 0
  have Q (x y : ℝ) : 0 ≤ (0.499952 * ds p 0 + 0.25) * y^2 + (GS 2 (ds p 0) + 0.0000000003) * x^2 - 2*x*y := by
    grw [← H _ z]
    --> ⊢ 0 ≤ (0.499952 * ds p 0 + 0.25) * y ^ 2 + 1 / (0.499952 * ds p 0 + 0.25) * x ^ 2 - 2 * x * y
    have : 0 < 0.499952 * ds p 0 + 0.25 := by positivity
    generalize 0.499952 * ds p 0 + 0.25 = k at this
    --> k : ℝ;  this : 0 < k  ⊢ 0 ≤ k * y ^ 2 + 1 / k * x ^ 2 - 2 * x * y
    exact le_of_le_of_eq (b := (k*y-x)^2/k) (by positivity) (by field_simp; /-> ⊢ (k * y - x) ^ 2 = k ^ 2 * y ^ 2 + x ^ 2 - k * y * x * 2 -/ ring)
  have := mul_nonneg (exp_pos (-s * ds p 0)).le (add_nonneg (Q (ip f (cs p)) (ip g (cs p))) (Q (ip f (sn' p)) (ip g (sn' p))))
  --> this : 0 ≤ rexp (-s * ds p 0) * ((0.499952 * ds p 0 + 0.25) * ip g (cs p) ^ 2 + (GS 2 (ds p 0) + 3e-10) * ip f (cs p) ^ 2 - 2 * ip f (cs p) * ip g (cs p) + ((0.499952 * ds p 0 + 0.25) * ip g (sn' p) ^ 2 + (GS 2 (ds p 0) + 3e-10) * ip f (sn' p) ^ 2 - 2 * ip f (sn' p) * ip g (sn' p)))
  have e : ∑ d, PF (pd d g) (pd d g) p = ds p 0 * PF g g p := by
    simp only [PF_eq, b.1.int, (b.dpd _).int, b.cs, ds, Fin.sum_univ_three, Pi.zero_apply]; /-> ⊢ p 0 * ip g (sn' p) * (p 0 * ip g (sn' p)) + -p 0 * ip g (cs p) * (-p 0 * ip g (cs p)) + (p 1 * ip g (sn' p) * (p 1 * ip g (sn' p)) + -p 1 * ip g (cs p) * (-p 1 * ip g (cs p))) + (p 2 * ip g (sn' p) * (p 2 * ip g (sn' p)) + -p 2 * ip g (cs p) * (-p 2 * ip g (cs p))) = ((p 0 - 0) ^ 2 + (p 1 - 0) ^ 2 + (p 2 - 0) ^ 2) * (ip g (cs p) * ip g (cs p) + ip g (sn' p) * ip g (sn' p)) -/ ring
  dsimp only; rw [← mul_sum, e]
  --> ⊢ 2 * (rexp (-s * ds p 0) * PF f g p) ≤ 0.499952 * (rexp (-s * ds p 0) * (ds p 0 * PF g g p)) + … + …
  revert this; simp only [PF_eq, b.1.int, a.i, GS, neg_add, add_mul, exp_add]; sumlin
lemma K3_int {t} (h : 0 ≤ t) (a : Integrable f) (b : Integrable g) : Integrable fun z : E3 × E3 => f z.1 * g z.2 * exp (-t * ds z.1 z.2) :=
  int_bd (a.mul_prod b) (fun z => by have := ds_nn z.1 z.2; simp; positivity) (by unfold ds; /-> ⊢ Measurable fun z => rexp (-t * ∑ d, (z.1 d - z.2 d) ^ 2) -/ fun_prop)
lemma gt_nn (t) : 0 ≤ gt t := by have := ge_nn 2 t; unfold gt; /-> this : 0 ≤ ge 2 t  ⊢ 0 ≤ 1 / (4 * ge 2 t) -/ positivity
lemma Pc.mul (a : Pc f) (b : Pc g) : Integrable fun x => f x * g x := a.i.mul_bdd b.i.1 (ae_of_all _ b.b.choose_spec)
lemma Gf_sum (n) (c : ℕ → ℝ) {f : ℕ → E3 → ℝ} (h : ∀ i, Pc (f i)) : Gf (fun x => ∑ i ∈ range n, c i * f i x) (fun x => ∑ i ∈ range n, c i * f i x) = ∑ i ∈ range n, ∑ j ∈ range n, c i * c j * Gf (f i) (f j) := by
  have A (t) := i_bil (μ := volume) (range n) (range n) c c (fun i (z : E3 × E3) => f i z.1) (fun i z => f i z.2 * exp (-gt t * ds z.1 z.2)) fun i _ j _ => by simpa only [mul_assoc] using K3_int (gt_nn t) (h i).i (h j).i
  --> A : ∀ (t : ℕ), ∫ (x : E3 × E3), (∑ i ∈ range n, c i * f i x.1) * ∑ j ∈ range n, c j * (f j x.2 * rexp (-gt t * ds x.1 x.2)) = ∑ i ∈ range n, ∑ j ∈ range n, c i * c j * ∫ (x : E3 × E3), f i x.1 * (f j x.2 * rexp (-gt t * ds x.1 x.2))
  simp only [← mul_assoc, ← sum_mul] at A
  --> A : ∀ (t : ℕ), ∫ (x : E3 × E3), ((∑ i ∈ range n, c i * f i x.1) * ∑ i ∈ range n, c i * f i x.2) * rexp (-gt t * ds x.1 x.2) = ∑ x ∈ range n, ∑ x_1 ∈ range n, c x * c x_1 * ∫ (x_2 : E3 × E3), f x x_2.1 * f x_1 x_2.2 * rexp (-gt t * ds x_2.1 x_2.2)
  simp only [Gf, K3, ip, A]; rw [i_bil _ _ _ _ _ _ fun i _ j _ => (h i).mul (h j)]; /-> ⊢ (∑ x ∈ range 21, gw x * ∑ x_1 ∈ range n, ∑ x_2 ∈ range n, c x_1 * c x_2 * ∫ (x_3 : E3 × E3), f x_1 x_3.1 * f x_2 x_3.2 * rexp (-gt x * ds x_3.1 x_3.2)) + 3e-10 * ∑ i ∈ range n, ∑ j ∈ range n, c i * c j * ∫ (x : E3), f i x * f j x = ∑ i ∈ range n, ∑ j ∈ range n, c i * c j * ((∑ t ∈ range 21, gw t * ∫ (z : E3 × E3), f i z.1 * f j z.2 * rexp (-gt t * ds z.1 z.2)) + 3e-10 * ∫ (x : E3), f i x * f j x) -/ sumring
lemma Gf_comm (f g) : Gf f g = Gf g f := by
  have A (t) : K3 t f g = K3 t g f := by unfold K3; erw [← integral_prod_swap]; congr with z; rw [ds_comm, mul_comm (f _)]; /-> z : E3 × E3  ⊢ g z.swap.2 * f z.swap.1 * rexp (-t * ds z.swap.2 z.swap.1) = g z.1 * f z.2 * rexp (-t * ds z.1 z.2) -/ rfl
  simp only [Gf, A, ip_comm f]
end

end
section
/-! ## Poincaré's inequality on a box -/
open Function ProbabilityTheory
lemma wirt {a b : ℝ} (l : a < b) {f f' : ℝ → ℝ} (d : ∀ x, HasDerivAt f (f' x) x) (c : Continuous f') (z : ∫ x in a..b, f x = 0) :
    ∫ x in a..b, f x ^ 2 ≤ (b-a)^2/9.8596 * ∫ x in a..b, f' x ^ 2 := by
  have cf : Continuous f := continuous_iff_continuousAt.2 fun x => (d x).continuousAt
  have p := sub_pos.2 l
  --> p : 0 < b - a
  obtain ⟨k, kp, e⟩ : ∃ k > 0, k * (b-a) = 3.14 := ⟨3.14/(b-a), by positivity, by field_simp⟩
  have e2 : (b-a)^2/9.8596 = 1/k^2 := by field_simp; rw [← mul_pow, mul_comm, e]; /-> ⊢ 3.14 ^ 2 = 9.8596 -/ norm_num
  let F x := ∫ t in a..x, f t
  let T x := tan (k * (x - (a+b)/2))
  have dF (x) : HasDerivAt F (f x) x := (cf.integral_hasStrictDerivAt a x).hasDerivAt
  have D (x) (h : x ∈ Set.Icc a b) : HasDerivAt (fun x => k * T x * F x ^ 2 + 2 * F x * f x) ((k * T x * F x + f x)^2 + (k * F x + f' x / k)^2 + (f x ^ 2 - 1/k^2 * f' x ^ 2)) x := by
    have n : cos (k * (x - (a+b)/2)) ≠ 0 := (cos_pos_of_mem_Ioo ⟨by nlinarith [h.1, pi_gt_d2], by nlinarith [h.2, pi_gt_d2]⟩).ne'
    have dT : HasDerivAt T _ x := ((hasDerivAt_tan n).comp x (((hasDerivAt_id' x).sub_const ((a+b)/2)).const_mul k) :)
    --> dT : HasDerivAt T (1 / cos (k * (x - (a + b) / 2)) ^ 2 * (k * 1)) x
    refine (((dT.const_mul k).fun_mul ((dF x).fun_pow 2)).fun_add (((dF x).const_mul 2).fun_mul (d x))).congr_deriv ?_
    --> ⊢ k * (1 / cos (k * (x - (a + b) / 2)) ^ 2 * (k * 1)) * F x ^ 2 + k * T x * (↑2 * F x ^ (2 - 1) * f x) + (2 * f x * f x + 2 * F x * f' x) = … + (f x ^ 2 - 1 / k ^ 2 * f' x ^ 2)
    rw [← show (1 + T x ^ 2)⁻¹ = _ from inv_one_add_tan_sq n]; push_cast; field_simp; /-> ⊢ k ^ 2 * (k * F x * (k * (1 + T x ^ 2) * F x + T x * 2 * f x) + 2 * (f x ^ 2 + F x * f' x)) = k ^ 2 * (k * T x * F x + f x) ^ 2 + (k ^ 2 * F x + f' x) ^ 2 + (k ^ 2 * f x ^ 2 - f' x ^ 2) -/ ring
  have := intervalIntegral.integral_le_sub_of_hasDeriv_right_of_le (φ := fun x => f x ^ 2 - 1/k^2 * f' x ^ 2) l.le (HasDerivAt.continuousOn D) (fun x h => (D x ⟨h.1.le, h.2.le⟩).hasDerivWithinAt) (Continuous.integrableOn_Icc (by fun_prop)) fun x _ => le_add_of_nonneg_left (by positivity)
  --> this : ∫ (y : ℝ) in a..b, f y ^ 2 - 1 / k ^ 2 * f' y ^ 2 ≤ k * T b * F b ^ 2 + 2 * F b * f b - (k * T a * F a ^ 2 + 2 * F a * f a)
  rw [intervalIntegral.integral_sub (Continuous.intervalIntegrable (by fun_prop) _ _) (Continuous.intervalIntegrable (by fun_prop) _ _)] at this
  --> this : (∫ (x : ℝ) in a..b, f x ^ 2) - ∫ (x : ℝ) in a..b, 1 / k ^ 2 * f' x ^ 2 ≤ …
  simpa [F, z, e2] using this
section
variable {V W : Type} [TopologicalSpace V] [TopologicalSpace W] {f : V → ℝ}
def BC (f : V → ℝ) := Continuous f ∧ ∃ C, ∀ x, ‖f x‖ ≤ C
lemma BC.comp (h : BC f) (m : W → V) (c : Continuous m) : BC fun x => f (m x) := ⟨h.1.comp c, h.2.imp fun _ h _ => h _⟩
lemma BC.sq (h : BC f) : BC fun x => f x ^ 2 := by obtain ⟨c, C, h⟩ := h; exact ⟨c.pow 2, C^2, fun x => by grw [norm_pow, h]⟩
variable [MeasurableSpace V] [OpensMeasurableSpace V] {μ : Measure V} [IsProbabilityMeasure μ]
lemma BC.int (h : BC f) : Integrable f μ := (integrable_const _).mono' h.1.aestronglyMeasurable (ae_of_all _ h.2.choose_spec)
lemma BC.var (h : BC f) : ∫ x, (f x - ∫ y, f y ∂μ)^2 ∂μ = ∫ x, f x ^ 2 ∂μ - (∫ x, f x ∂μ)^2 :=
  (variance_eq_integral h.1.aemeasurable).symm.trans (variance_eq_sub (MemLp.of_bound h.1.aestronglyMeasurable _ (ae_of_all _ h.2.choose_spec)))
lemma BC.part [FirstCountableTopology W] {f : W × V → ℝ} (h : BC f) : BC fun t => ∫ x, f (t, x) ∂μ := by
  obtain ⟨c, C, h⟩ := h
  --> c : Continuous f;  C : ℝ;  h : ∀ (x : W × V), ‖f x‖ ≤ C
  exact ⟨continuous_of_dominated (fun _ => Continuous.aestronglyMeasurable (by fun_prop)) (fun _ => ae_of_all _ fun _ => h _) (integrable_const C) (ae_of_all _ fun _ => by fun_prop), _, fun _ => norm_integral_le_of_norm_le_const (ae_of_all _ fun _ => h _)⟩
end
def Poi1 (μ : Measure ℝ) (C : ℝ) := ∀ f f' : ℝ → ℝ, BC f → BC f' → (∀ x, HasDerivAt f (f' x) x) → ∫ x, f x ^ 2 ∂μ ≤ (∫ x, f x ∂μ)^2 + C * ∫ x, f' x ^ 2 ∂μ
lemma poiN {C} (c : 0 ≤ C) (n) (μ : Fin n → Measure ℝ) [∀ i, IsProbabilityMeasure (μ i)] (P : ∀ i, Poi1 (μ i) C) (f : (Fin n → ℝ) → ℝ) (f' : Fin n → (Fin n → ℝ) → ℝ) (a : BC f) (b : ∀ i, BC (f' i))
    (d : ∀ i x t, HasDerivAt (fun t => f (update x i t)) (f' i (update x i t)) t) : ∫ x, f x ^ 2 ∂.pi μ ≤ (∫ x, f x ∂.pi μ)^2 + C * ∑ i, ∫ x, f' i x ^ 2 ∂.pi μ := by
  induction n with
  --> μ : Fin 0 → Measure ℝ;  P : ∀ (i : Fin 0), Poi1 (μ i) C;  f : (Fin 0 → ℝ) → ℝ
  --> f' : Fin 0 → (Fin 0 → ℝ) → ℝ;  b : ∀ (i : Fin 0), BC (f' i)
  --> d : ∀ (i : Fin 0) (x : Fin 0 → ℝ) (t : ℝ), HasDerivAt (fun t => f (update x i t)) (f' i (update x i t)) t
  --> ⊢ ∫ (x : Fin 0 → ℝ), f x ^ 2 ∂Measure.pi μ ≤ (∫ (x : Fin 0 → ℝ), f x ∂Measure.pi μ) ^ 2 + C * ∑ i, ∫ (x : Fin 0 → ℝ), f' i x ^ 2 ∂Measure.pi μ
  | zero => simp [integral_unique]
  | succ n H =>
  --> μ : Fin (n + 1) → Measure ℝ;  P : ∀ (i : Fin (n + 1)), Poi1 (μ i) C;  f : (Fin (n + 1) → ℝ) → ℝ
  --> f' : Fin (n + 1) → (Fin (n + 1) → ℝ) → ℝ;  b : ∀ (i : Fin (n + 1)), BC (f' i)
  --> d : ∀ (i : Fin (n + 1)) (x : Fin (n + 1) → ℝ) (t : ℝ), …
  --> ⊢ ∫ (x : Fin (n + 1) → ℝ), f x ^ 2 ∂Measure.pi μ ≤ (∫ (x : Fin (n + 1) → ℝ), f x ∂Measure.pi μ) ^ 2 + C * ∑ i, ∫ (x : Fin (n + 1) → ℝ), f' i x ^ 2 ∂Measure.pi μ
  let ν := Measure.pi fun i : Fin n => μ i.succ
  let M (f : (Fin (n+1) → ℝ) → ℝ) (t : ℝ) := ∫ x, f (Fin.cons t x) ∂ν
  have S {f : (Fin (n+1) → ℝ) → ℝ} (a : BC f) (t : ℝ) : BC fun x : Fin n → ℝ => f (Fin.cons t x) := a.comp _ (by fun_prop)
  have B {f} (a : BC f) : BC (M f) := (a.comp (fun z : ℝ × (Fin n → ℝ) => Fin.cons z.1 z.2) (by fun_prop)).part
  have I {f} (a : BC f) : ∫ x, f x ∂.pi μ = ∫ t, M f t ∂μ 0 := by
    have m := (measurePreserving_piFinSuccAbove μ 0).symm
    --> m : MeasurePreserving (⇑(MeasurableEquiv.piFinSuccAbove (fun i => ℝ) 0).symm) ((μ 0).prod (Measure.pi fun j => μ (Fin.succAbove 0 j))) (Measure.pi μ)
    rw [← m.integral_comp']; refine (integral_prod _ (m.integrable_comp_of_integrable a.int)).trans ?_
    --> ⊢ ∫ (x : ℝ), ∫ (y : Fin n → ℝ), (f ∘ ⇑(MeasurableEquiv.piFinSuccAbove (fun i => ℝ) 0).symm) (x, y) ∂Measure.pi fun j => μ (Fin.succAbove 0 j) ∂μ 0 = ∫ (t : ℝ), M f t ∂μ 0
    simp; /-> ⊢ ∫ (x : ℝ), ∫ (y : Fin n → ℝ), f ((Fin.consEquiv fun i => ℝ) (x, y)) ∂Measure.pi fun j => μ j.succ ∂μ 0 = ∫ (t : ℝ), M f t ∂μ 0 -/ rfl
  have A := P 0 _ _ (B a) (B (b 0)) fun t => (hasDerivAt_integral_of_dominated_loc_of_deriv_le (μ := ν) (F' := fun t x => f' 0 (Fin.cons t x)) Filter.univ_mem (.of_forall fun t => (S a t).int.1) (S a t).int (S (b 0) t).int.1 (ae_of_all _ fun _ _ _ => (b 0).2.choose_spec _) (integrable_const _) (ae_of_all _ fun x t _ => by simpa [Fin.update_cons_zero] using d 0 (Fin.cons 0 x) t)).2
  --> A : ∫ (x : ℝ), M f x ^ 2 ∂μ 0 ≤ (∫ (x : ℝ), M f x ∂μ 0) ^ 2 + C * ∫ (x : ℝ), M (f' 0) x ^ 2 ∂μ 0
  have J : ∫ t, M (f' 0) t ^ 2 ∂μ 0 ≤ ∫ t, M (fun x => f' 0 x ^ 2) t ∂μ 0 := integral_mono (B (b 0)).sq.int (B (b 0).sq).int fun t => sub_nonneg.1 ((integral_nonneg fun _ => sq_nonneg _).trans_eq (S (b 0) t).var)
  have i := (integrable_finset_sum (μ := μ 0) univ fun (i : Fin n) _ => (B (b i.succ).sq).int).const_mul C
  --> i : Integrable (fun x => C * ∑ i, M (fun x => f' i.succ x ^ 2) x) (μ 0)
  have K := integral_mono (B a.sq).int ((B a).sq.int.add i) fun t => H (fun i => μ i.succ) (fun _ => P _) _ (fun i x => f' i.succ (Fin.cons t x)) (S a t) (fun _ => S (b _) t) fun i x s => by simpa only [← Fin.cons_update] using d i.succ (Fin.cons t x) s
  --> K : ∫ (x : ℝ), M (fun x => f x ^ 2) x ∂μ 0 ≤ ∫ (x : ℝ), ((fun x => M f x ^ 2) + fun x => C * ∑ i, M (fun x => f' i.succ x ^ 2) x) x ∂μ 0
  rw [integral_add' (B a).sq.int i, integral_const_mul, integral_finset_sum _ fun i _ => (B (b _).sq).int] at K
  --> K : … ≤ ∫ (a : ℝ), M f a ^ 2 ∂μ 0 + C * ∑ i, ∫ (a : ℝ), M (fun x => f' i.succ x ^ 2) a ∂μ 0
  simp only [I a.sq, I a, I (b _).sq, Fin.sum_univ_succ]
  --> ⊢ ∫ (t : ℝ), M (fun x => f x ^ 2) t ∂μ 0 ≤ (∫ (t : ℝ), M f t ∂μ 0) ^ 2 + C * (∫ (t : ℝ), M (fun x => f' 0 x ^ 2) t ∂μ 0 + ∑ i, ∫ (t : ℝ), M (fun x => f' i.succ x ^ 2) t ∂μ 0)
  linarith [mul_le_mul_of_nonneg_left J c]
def un1 (a b : ℝ) : Measure ℝ := ENNReal.ofReal (b-a)⁻¹ • volume.restrict (Set.Ioc a b)
lemma un1_p {a b} (l : a < b) : IsProbabilityMeasure (un1 a b) := ⟨by
  --> ⊢ (un1 a b) Set.univ = 1
  have := sub_pos.2 l; simp [un1]; rw [← ENNReal.ofReal_mul (by positivity)]; /-> this : 0 < b - a  ⊢ ENNReal.ofReal ((b - a)⁻¹ * (b - a)) = 1 -/ simp [this.ne']⟩
lemma poi1 {a b C} (l : a < b) (h : (b-a)^2/9.8596 ≤ C) : Poi1 (un1 a b) C := fun f f' p q d => by
  --> ⊢ ∫ (x : ℝ), f x ^ 2 ∂un1 a b ≤ (∫ (x : ℝ), f x ∂un1 a b) ^ 2 + C * ∫ (x : ℝ), f' x ^ 2 ∂un1 a b
  have := un1_p l; have s := sub_pos.2 l
  --> this : IsProbabilityMeasure (un1 a b);  s : 0 < b - a
  have e (f : ℝ → ℝ) : ∫ x in a..b, f x = (b-a) * ∫ x, f x ∂un1 a b := by simp [un1, intervalIntegral.integral_of_le l.le, l.le, s.ne']
  have w := wirt l (fun x => (d x).sub_const (∫ y, f y ∂un1 a b)) q.1 (by rw [e, integral_sub p.int (integrable_const _)]; /-> ⊢ (b - a) * (∫ (a : ℝ), f a ∂un1 a b - ∫ (a_1 : ℝ), ∫ (y : ℝ), f y ∂un1 a b ∂un1 a b) = 0 -/ simp)
  --> w : ∫ (x : ℝ) in a..b, (f x - ∫ (y : ℝ), f y ∂un1 a b) ^ 2 ≤ (b - a) ^ 2 / 9.8596 * ∫ (x : ℝ) in a..b, f' x ^ 2
  rw [e, e, p.var, mul_left_comm] at w
  --> w : (b - a) * (∫ (x : ℝ), f x ^ 2 ∂un1 a b - (∫ (x : ℝ), f x ∂un1 a b) ^ 2) ≤ (b - a) * ((b - a) ^ 2 / 9.8596 * ∫ (x : ℝ), f' x ^ 2 ∂un1 a b)
  have : 0 ≤ ∫ x, f' x ^ 2 ∂un1 a b := by positivity
  nlinarith [le_of_mul_le_mul_left w s]
def ind (a b x : ℝ) : ℝ := if a < x ∧ x ≤ b then 1 else 0
def box (a b x : E3) := ∏ d, ind (a d) (b d) (x d)
lemma box_if (a b x) : box a b x = if ∀ d, a d < x d ∧ x d ≤ b d then 1 else 0 := by simp [box, ind, prod_boole]
lemma box_eq (a b) : box a b = (Set.univ.pi fun d => Set.Ioc (a d) (b d)).indicator 1 := by funext x; /-> x : E3  ⊢ box a b x = (Set.univ.pi fun d => Set.Ioc (a d) (b d)).indicator 1 x -/ simp [box_if, Set.indicator]
lemma box_nn (a b x) : 0 ≤ box a b x := by rw [box_if]; /-> ⊢ 0 ≤ if ∀ (d : Fin 3), a d < x d ∧ x d ≤ b d then 1 else 0 -/ positivity
lemma pc_box (a b) : Pc (box a b) := by
  have m : MeasurableSet (Set.univ.pi fun d => Set.Ioc (a d) (b d)) := .univ_pi fun _ => measurableSet_Ioc
  refine ⟨?_, box_eq a b ▸ measurable_const.indicator m, ⟨1, fun x => by rw [box_if]; split_ifs <;> simp⟩, ?_⟩ <;> rw [box_eq]
  --> ⊢ Integrable ((Set.univ.pi fun d => Set.Ioc (a d) (b d)).indicator 1) ℙ
  · exact (integrableOn_const (by simp [volume_pi_Ioc, ENNReal.prod_ne_top])).integrable_indicator m
  --> ⊢ ∀ᵐ (x : E3), ContinuousAt ((Set.univ.pi fun d => Set.Ioc (a d) (b d)).indicator 1) x
  filter_upwards [measure_eq_zero_iff_ae_notMem.1 ((convex_pi (s := Set.univ) fun d _ => convex_Ioc (𝕜 := ℝ) (a d) (b d)).addHaar_frontier volume)] with x h
  --> x : E3;  h : x ∉ frontier (Set.univ.pi fun d => Set.Ioc (a d) (b d))
  exact continuousOn_const.continuousAt_indicator h
lemma poi_box {a b : E3} {C} (l : ∀ d, a d < b d) (h : ∀ d, (b d - a d)^2/9.8596 ≤ C) {f} (D : D1 f) :
    ip (box a b) (f · ^ 2) ≤ ip (box a b) f ^ 2 / (∏ d, (b d - a d)) + C * ∑ d, ip (box a b) (pd d f · ^ 2) := by
  have i (d) := un1_p (l d)
  --> i : ∀ (d : Fin 3), IsProbabilityMeasure (un1 (a d) (b d))
  have s (d) := sub_pos.2 (l d)
  --> s : ∀ (d : Fin 3), 0 < b d - a d
  have v : 0 < ∏ d, (b d - a d) := prod_pos fun d _ => s d
  have m : Measure.pi (fun d => un1 (a d) (b d)) = (∏ d, ENNReal.ofReal (b d - a d)⁻¹) • volume.restrict (Set.univ.pi fun d => Set.Ioc (a d) (b d)) :=
    Measure.pi_eq fun s _ => by rw [volume_pi, Measure.restrict_pi_pi]; /-> s : Fin 3 → Set ℝ;  x✝ : ∀ (i : Fin 3), MeasurableSet (s i)  ⊢ ((∏ d, ENNReal.ofReal (b d - a d)⁻¹) • Measure.pi fun i => ℙ.restrict (Set.Ioc (a i) (b i))) (Set.univ.pi s) = ∏ i, (un1 (a i) (b i)) (s i) -/ simp [un1, prod_mul_distrib]
  have e (f) : ip (box a b) f = (∏ d, (b d - a d)) * ∫ x, f x ∂.pi fun d => un1 (a d) (b d) := by
    rw [m]; simp [(l _).le, v.ne', ENNReal.toReal_prod]
    --> ⊢ ip (box a b) f = ∫ (x : Fin 3 → ℝ) in Set.univ.pi fun d => Set.Ioc (a d) (b d), f x ∂ℙ
    rw [← integral_indicator (.univ_pi fun _ => measurableSet_Ioc)]; /-> ⊢ ip (box a b) f = ∫ (x : Fin 3 → ℝ), (Set.univ.pi fun x => Set.Ioc (a x) (b x)).indicator f x ∂ℙ -/ simp [ip, box_if, Set.indicator]
  have := poiN (le_trans (by positivity) (h 0)) 3 (fun d => un1 (a d) (b d)) (fun d => poi1 (l d) (h d)) f (pd · f) ⟨D.1.1, D.1.bd⟩ (fun d => ⟨(D.dpd d).1, (D.dpd d).bd⟩) fun d x t => by
    --> d : Fin 3;  x : Fin 3 → ℝ;  t : ℝ  ⊢ HasDerivAt (fun t => f (update x d t)) (pd d f (update x d t)) t
    refine (HasDerivAt.comp_sub_const t t (by rw [sub_self]; exact (D.2 d).2 (update x d t))).congr_of_eventuallyEq (.of_forall fun s => congrArg f (funext fun j => ?_))
    --> s : ℝ;  j : Fin 3  ⊢ update x d s j = (update x d t + (s - t) • Pi.single d 1) j
    by_cases e : j = d <;> simp [e]
  --> this : (∫ (x : Fin 3 → ℝ), f x ^ 2 ∂Measure.pi fun d => un1 (a d) (b d)) ≤ (∫ (x : Fin 3 → ℝ), f x ∂Measure.pi fun d => un1 (a d) (b d)) ^ 2 + C * ∑ i, ∫ (x : Fin 3 → ℝ), pd i f x ^ 2 ∂Measure.pi fun d => un1 (a d) (b d)
  simp only [e, ← mul_sum]; grw [this]; /-> ⊢ (∏ d, (b d - a d)) * ((∫ (x : Fin 3 → ℝ), f x ∂Measure.pi fun d => un1 (a d) (b d)) ^ 2 + C * ∑ i, ∫ (x : Fin 3 → ℝ), pd i f x ^ 2 ∂Measure.pi fun d => un1 (a d) (b d)) ≤ ((∏ d, (b d - a d)) * ∫ (x : Fin 3 → ℝ), f x ∂Measure.pi fun d => un1 (a d) (b d)) ^ 2 / ∏ d, (b d - a d) + C * ((∏ d, (b d - a d)) * ∑ i, ∫ (x : Fin 3 → ℝ), pd i f x ^ 2 ∂Measure.pi fun d => un1 (a d) (b d)) -/ exact le_of_eq (by field_simp)
lemma d_anti {a} (h : 0 < a) (n x) : HasDerivAt (anti n a) (x^n * gs a 0 x) x := by
  induction n using Nat.strong_induction_on with | _ n H =>
  --> H : ∀ m < n, HasDerivAt (anti m a) (x ^ m * gs a 0 x) x
  rw [funext (anti.eq_1 n a)]
  --> ⊢ HasDerivAt (fun x => if n = 0 then √π / 2 * erf (√a * x) / √a else ((↑n - 1) * anti (n - 2) a x - x ^ (n - 1) * rexp (-a * x ^ 2)) / (2 * a)) (x ^ n * gs a 0 x) x
  rcases n with _ | n
  --> H : ∀ m < 0, HasDerivAt (anti m a) (x ^ m * gs a 0 x) x
  --> ⊢ HasDerivAt (fun x => if 0 = 0 then √π / 2 * erf (√a * x) / √a else ((↑0 - 1) * anti (0 - 2) a x - x ^ (0 - 1) * rexp (-a * x ^ 2)) / (2 * a)) (x ^ 0 * gs a 0 x) x
  · have := (((show Continuous fun t : ℝ => exp (-t^2) by fun_prop).integral_hasStrictDerivAt 0 _).hasDerivAt.comp x ((hasDerivAt_id' x).const_mul √a)).const_mul (2/√π)
    --> this : HasDerivAt (fun y => 2 / √π * ((fun u => ∫ (x : ℝ) in 0..u, rexp (-x ^ 2)) ∘ fun y => √a * y) y) (2 / √π * (rexp (-(√a * x) ^ 2) * (√a * 1))) x
    refine ((this.const_mul (√π/2)).div_const √a).congr_deriv ?_
    --> ⊢ √π / 2 * (2 / √π * (rexp (-(√a * x) ^ 2) * (√a * 1))) / √a = x ^ 0 * gs a 0 x
    simp [gs, mul_pow, h.le]; /-> ⊢ √π / 2 * (2 / √π * (rexp (-(a * x ^ 2)) * √a)) / √a = rexp (-(a * x ^ 2)) -/ field_simp
  --> H : ∀ m < n + 1, HasDerivAt (anti m a) (x ^ m * gs a 0 x) x
  --> ⊢ HasDerivAt (fun x => if n + 1 = 0 then √π / 2 * erf (√a * x) / √a else ((↑(n + 1) - 1) * anti (n + 1 - 2) a x - x ^ (n + 1 - 1) * rexp (-a * x ^ 2)) / (2 * a)) (x ^ (n + 1) * gs a 0 x) x
  have := (((H (n+1-2) (by omega)).const_mul (((n+1:ℕ):ℝ)-1)).fun_sub ((hasDerivAt_pow n x).fun_mul (d_gs a 0 x))).div_const (2*a)
  --> this : HasDerivAt (fun x => ((↑(n + 1) - 1) * anti (n + 1 - 2) a x - x ^ n * gs a 0 x) / (2 * a)) (((↑(n + 1) - 1) * (x ^ (n + 1 - 2) * gs a 0 x) - (↑n * x ^ (n - 1) * gs a 0 x + x ^ n * (-2 * a * (x - 0) * gs a 0 x))) / (2 * a)) x
  simp only [gs, sub_zero] at this ⊢
  --> this : HasDerivAt (fun x => (… - x ^ n * rexp (-a * x ^ 2)) / (2 * a)) (((↑(n + 1) - 1) * (x ^ (n + 1 - 2) * rexp (-a * x ^ 2)) - (↑n * x ^ (n - 1) * rexp (-a * x ^ 2) + x ^ n * (-2 * a * x * rexp (-a * x ^ 2)))) / (2 * a)) x
  --> ⊢ HasDerivAt … (x ^ (n + 1) * rexp (-a * x ^ 2)) x
  refine this.congr_deriv ?_
  --> ⊢ ((↑(n + 1) - 1) * (x ^ (n + 1 - 2) * rexp (-a * x ^ 2)) - (↑n * x ^ (n - 1) * rexp (-a * x ^ 2) + x ^ n * (-2 * a * x * rexp (-a * x ^ 2)))) / (2 * a) = x ^ (n + 1) * rexp (-a * x ^ 2)
  simp; field_simp; /-> ⊢ ↑n * x ^ (n - 1) - (↑n * x ^ (n - 1) + -(a * x * x ^ n * 2)) = a * 2 * x ^ (n + 1) -/ ring
lemma i_ind {a b} (l : a < b) {F f : ℝ → ℝ} (c : Continuous f) (d : ∀ x, HasDerivAt F (f x) x) : ∫ x, ind a b x * f x = F b - F a := by
  rw [← intervalIntegral.integral_eq_sub_of_hasDerivAt (fun x _ => d x) (c.intervalIntegrable _ _), intervalIntegral.integral_of_le l.le, ← integral_indicator measurableSet_Ioc]
  --> ⊢ ∫ (x : ℝ), ind a b x * f x = ∫ (x : ℝ), (Set.Ioc a b).indicator f x ∂ℙ
  simp [ind, Set.indicator]
lemma KI_ind {t a b c d} (h : 0 < t) (l : a < b) (m : c < d) : KI t (ind a b) (ind c d) = Ph t (b-c) - Ph t (a-c) - Ph t (b-d) + Ph t (a-d) := by
  have I (a b) : Integrable (ind a b) := (((continuous_const (y := (1:ℝ))).integrableOn_Ioc (a := a) (b := b)).integrable_indicator measurableSet_Ioc).congr (ae_of_all _ fun x => by simp [ind, Set.indicator])
  have A (x) := i_ind m (f := fun y => gs t y x) (by unfold gs; fun_prop) fun y => ((d_anti h 0 (x-y)).comp_const_sub x y).fun_neg.congr_deriv (by simp [gs])
  --> A : ∀ (x : ℝ), ∫ (x_1 : ℝ), ind c d x_1 * gs t x_1 x = -anti 0 t (x - d) - -anti 0 t (x - c)
  have D (x) : HasDerivAt (Ph t) (anti 0 t x) x := by
    have := ((hasDerivAt_id' x).fun_mul (d_anti h 0 x)).fun_add ((d_gs t 0 x).div_const (2*t))
    --> this : HasDerivAt (fun i => i * anti 0 t i + gs t 0 i / (2 * t)) (1 * anti 0 t x + x * (x ^ 0 * gs t 0 x) + -2 * t * (x - 0) * gs t 0 x / (2 * t)) x
    simp only [gs, sub_zero] at this; /-> this : HasDerivAt (fun i => i * anti 0 t i + rexp (-t * i ^ 2) / (2 * t)) (1 * anti 0 t x + x * (x ^ 0 * rexp (-t * x ^ 2)) + -2 * t * x * rexp (-t * x ^ 2) / (2 * t)) x -/ exact this.congr_deriv (by field_simp; /-> ⊢ anti 0 t x + x * rexp (-(x ^ 2 * t)) + -(x * rexp (-(x ^ 2 * t))) = anti 0 t x -/ ring)
  have C : Continuous (anti 0 t) := continuous_iff_continuousAt.2 fun x => (d_anti h 0 x).continuousAt
  simp only [KI_eq h.le (I _ _) (I _ _), A]
  --> ⊢ ∫ (x : ℝ), ind a b x * (-anti 0 t (x - d) - -anti 0 t (x - c)) = …
  rw [i_ind l (by fun_prop) fun x => ((D _).comp_sub_const x d).fun_neg.fun_sub ((D _).comp_sub_const x c).fun_neg]; /-> ⊢ -Ph t (b - d) - -Ph t (b - c) - (-Ph t (a - d) - -Ph t (a - c)) = … -/ ring
lemma i_indfn {a b} (l : a < b) (c j) : ∫ x, ind a b x * fn c j 0 x = nm c j * (anti (dg c j) (ex c j) (b - cen c j) - anti (dg c j) (ex c j) (a - cen c j)) := by
  rw [i_ind l (dec_fn c j 0).1 fun x => (((d_anti (ex_pos c j) (dg c j) _).comp_sub_const x (cen c j)).const_mul (nm c j)).congr_deriv (by simp [fn0, gs, mul_assoc])]; /-> ⊢ nm c j * … - nm c j * … = nm c j * (anti (dg c j) (ex c j) (b - cen c j) - anti (dg c j) (ex c j) (a - cen c j)) -/ ring

end
section
/-! ## Radial inequalities -/
def Mi (t v a b : ℝ) := (1-t) * a + t * b ≤ v
lemma Mi.add {t v a b w c d} (h : Mi t v a b) (i : Mi t w c d) : Mi t (v+w) (a+c) (b+d) := by unfold Mi at *; /-> h : (1 - t) * a + t * b ≤ v;  i : (1 - t) * c + t * d ≤ w  ⊢ (1 - t) * (a + c) + t * (b + d) ≤ v + w -/ linarith
lemma Mi.addc {t v a b} (h : Mi t v a b) (c) : Mi t (v+c) (a+c) (b+c) := by unfold Mi at *; /-> h : (1 - t) * a + t * b ≤ v  ⊢ (1 - t) * (a + c) + t * (b + c) ≤ v + c -/ linarith
lemma min_le' {a b v : ℝ} (c) (h : a ≤ v) (i : v ≤ b) : min (c*a) (c*b) ≤ c*v := by
  rcases le_total 0 c with l | l; /-> l : 0 ≤ c -/ exacts [min_le_of_left_le (by nlinarith), min_le_of_right_le (by nlinarith)]
lemma le_max' {a b v : ℝ} (c) (h : a ≤ v) (i : v ≤ b) : c*v ≤ max (c*a) (c*b) := by
  rcases le_total c 0 with l | l; /-> l : c ≤ 0 -/ exacts [le_max_of_le_left (by nlinarith), le_max_of_le_right (by nlinarith)]
section
variable {t a b z : ℝ} (T : 0 ≤ t ∧ 0 ≤ 1-t) (Z : z = (1-t)*a+t*b)
include T
lemma Mi.ge {v c} (h : Mi t v a b) (i : c ≤ a) (j : c ≤ b) : c ≤ v := by unfold Mi at h; /-> h : (1 - t) * a + t * b ≤ v -/ nlinarith [T.1, T.2]
include Z
lemma mi_cvx (f f' : ℝ → ℝ) (c) (p : 0 < a) (q : 0 < b) (r : 0 < z) (H : ∀ x > 0, ∀ y > 0, f x + f' x * (y-x) ≤ f y) {L : ℝ → ℝ} (e : ∀ y, L y = f a + f' a * (y-a)) :
    Mi t (c * f z) (min (c * L a) (c * f a)) (min (c * L b) (c * f b)) := by
  have := min_le' (a := (1-t)*f a+t*L b) (b := (1-t)*f a+t*f b) (v := f z) c (by have := H a p z r; rw [e]; subst Z; linarith) (by
    --> ⊢ f z ≤ (1 - t) * f a + t * f b
    have := T.1; have := T.2; grw [← H z r a p, ← H z r b q]; subst Z; /-> this✝ : 0 ≤ t;  this : 0 ≤ 1 - t;  r : 0 < (1 - t) * a + t * b  ⊢ f ((1 - t) * a + t * b) ≤ (1 - t) * (f ((1 - t) * a + t * b) + f' ((1 - t) * a + t * b) * (a - ((1 - t) * a + t * b))) + t * (f ((1 - t) * a + t * b) + f' ((1 - t) * a + t * b) * (b - ((1 - t) * a + t * b))) -/ linarith)
  --> this : min (c * ((1 - t) * f a + t * L b)) (c * ((1 - t) * f a + t * f b)) ≤ c * f z
  rw [Mi, e a, sub_self, mul_zero, add_zero, min_self, mul_min_of_nonneg _ _ T.1, ← min_add_add_left]
  --> ⊢ min ((1 - t) * (c * f a) + t * (c * L b)) ((1 - t) * (c * f a) + t * (c * f b)) ≤ c * f z
  refine le_of_eq_of_le ?_ this; /-> ⊢ … = min (c * ((1 - t) * f a + t * L b)) (c * ((1 - t) * f a + t * f b)) -/ congr 1 <;> ring
lemma mi_lin (p : 0 < a) (q : 0 < b) (o : 0 < z) (r s) : Mi t (s * GS r z) (lin r s a a) (lin r s a b) := by
  simp only [Mi, lin, GS, mul_sum, ← sum_add_distrib, ← mul_assoc s]
  --> ⊢ ∑ x ∈ range 21, ((1 - t) * min (s * gc r x * (rexp (-ge r x * a) * (1 - ge r x * (a - a)))) (s * gc r x * rexp (-ge r x * a)) + t * min (s * gc r x * (rexp (-ge r x * a) * (1 - ge r x * (b - a)))) (s * gc r x * rexp (-ge r x * b))) ≤ ∑ x ∈ range 21, s * gc r x * rexp (-ge r x * z)
  refine sle fun i _ => mi_cvx T Z (fun x => exp (-ge r i * x)) (fun x => -ge r i * exp (-ge r i * x)) _ p q o (fun x _ y _ => ?_) (L := fun b => exp (-ge r i * a) * (1 - ge r i * (b-a))) fun _ => by ring
  --> i : ℕ;  x✝² : i < 21;  x : ℝ;  x✝¹ : x > 0;  y : ℝ;  x✝ : y > 0
  --> ⊢ rexp (-ge r i * x) + -ge r i * rexp (-ge r i * x) * (y - x) ≤ rexp (-ge r i * y)
  grw [show -ge r i * y = -ge r i * (y-x) + -ge r i * x by ring, exp_add, ← add_one_le_exp (_ * (y-x))]; /-> ⊢ rexp (-ge r i * x) + -ge r i * rexp (-ge r i * x) * (y - x) ≤ (-ge r i * (y - x) + 1) * rexp (-ge r i * x) -/ linarith
lemma mi_inv (p : 0 < a) (q : 0 < b) (o : 0 < z) (c) : Mi t (c * (1/z)) (linv c a a) (linv c a b) :=
  mi_cvx T Z (1/·) (-1/·^2) c p q o (fun x _ y _ => by field_simp; nlinarith only [sq_nonneg (x-y)]) (L := fun b => (2*a-b)/a^2) fun _ => by field_simp; /-> ⊢ 2 * a - x✝ = a + -(x✝ - a) -/ ring
lemma mi_sq (p : 0 < a) (q : 0 < b) (o : 0 < z) (c) : Mi t (c * (1/√z)) (lsq c a a) (lsq c a b) := by
  refine mi_cvx T Z (1/√·) (fun x => -1/(2*x*√x)) c p q o (fun x u y v => ?_) (L := fun b => (3*a-b)/(2*a*√a)) fun _ => by field_simp; /-> ⊢ 3 * a - x✝ = a * 2 + -(x✝ - a) -/ ring
  --> x : ℝ;  u : x > 0;  y : ℝ;  v : y > 0  ⊢ 1 / √x + -1 / (2 * x * √x) * (y - x) ≤ 1 / √y
  obtain ⟨x, h, rfl⟩ : ∃ s > 0, s^2 = x := ⟨_, sqrt_pos.2 u, sq_sqrt u.le⟩
  --> ⊢ 1 / √(x ^ 2) + -1 / (2 * x ^ 2 * √(x ^ 2)) * (y - x ^ 2) ≤ 1 / √y
  obtain ⟨y, i, rfl⟩ : ∃ s > 0, s^2 = y := ⟨_, sqrt_pos.2 v, sq_sqrt v.le⟩
  --> ⊢ 1 / √(x ^ 2) + -1 / (2 * x ^ 2 * √(x ^ 2)) * (y ^ 2 - x ^ 2) ≤ 1 / √(y ^ 2)
  rw [sqrt_sq h.le, sqrt_sq i.le]; field_simp; /-> ⊢ y * (x ^ 2 * 2 + -(y ^ 2 - x ^ 2)) ≤ x ^ 3 * 2 -/ linarith [show 0 ≤ (x-y)^2*(2*x+y) by positivity]
end
lemma zz_pos (i) : 0 < zz i := by unfold zz; /-> ⊢ 0 < 1e-14 * 1.0004 ^ i -/ positivity
lemma grid [HF] (z : ℝ) : z ≤ 0.00000000000001 ∨ 1000000000000 ≤ z ∨ 0 < z ∧ ∃ i < 150000, ∃ t, (0 ≤ t ∧ 0 ≤ 1-t) ∧ z = (1-t) * zz i + t * zz (i+1) := by
  by_contra! ⟨a, b, c⟩
  --> a : 1e-14 < z;  b : z < 1000000000000
  --> c : 0 < z → ∀ i < 150000, ∀ (t : ℝ), 0 ≤ t ∧ 0 ≤ 1 - t → z ≠ (1 - t) * zz i + t * zz (i + 1)  ⊢ False
  have A (i) (l : i ≤ 150000) : zz i < z := by
    induction i with
    --> l : 0 ≤ 150000  ⊢ zz 0 < z
    | zero => simpa [zz]
    | succ i h =>
      --> h : i ≤ 150000 → zz i < z;  l : i + 1 ≤ 150000  ⊢ zz (i + 1) < z
      have := h (by omega); by_contra! k
      --> this : zz i < z;  k : z ≤ zz (i + 1)  ⊢ False
      have p : 0 < zz (i+1) - zz i := by linarith
      exact c (by linarith) i l ((z - zz i)/(zz (i+1) - zz i)) ⟨div_nonneg (by linarith) p.le, sub_nonneg.2 ((div_le_one p).2 (by linarith))⟩ (by field_simp; /-> ⊢ z * (zz (i + 1) - zz i) = zz i * (zz (i + 1) - zz i - (z - zz i)) + (z - zz i) * zz (i + 1) -/ ring)
  exact (A _ le_rfl).not_ge (b.le.trans F_zz)
lemma near_le {z} (p : 0 ≤ z) (h : z ≤ 0.00000000000001) (r s) : near r s ≤ s * GS r z := by
  simp only [GS, mul_sum, ← mul_assoc]
  --> ⊢ near r s ≤ ∑ x ∈ range 21, s * gc r x * rexp (-ge r x * z)
  exact sle fun i _ => min_le' _ (exp_le_exp.2 (by nlinarith [ge_nn r i])) (exp_le_one_iff.2 (by nlinarith [ge_nn r i]))
lemma far_le {z} (h : 1000000000000 ≤ z) (r s) : far r s ≤ s * GS r z := by
  simp only [GS, mul_sum, ← mul_assoc]
  --> ⊢ far r s ≤ ∑ x ∈ range 21, s * gc r x * rexp (-ge r x * z)
  refine sle fun i _ => ?_
  --> i : ℕ;  x✝ : i < 21
  --> ⊢ (if ge r i = 0 then s * gc r i else min (s * gc r i * 0) (s * gc r i * rexp (-ge r i * 1000000000000))) ≤ s * gc r i * rexp (-ge r i * z)
  split_ifs with e
  --> e : ge r i = 0  ⊢ s * gc r i ≤ s * gc r i * rexp (-ge r i * z)
  · simp [e]
  --> e : ¬ge r i = 0
  --> ⊢ min (s * gc r i * 0) (s * gc r i * rexp (-ge r i * 1000000000000)) ≤ s * gc r i * rexp (-ge r i * z)
  exact min_le' _ (exp_pos _).le (exp_le_exp.2 (by nlinarith [ge_nn r i]))
lemma near_r {z : ℝ} (p : 0 < z) (h : z ≤ 0.00000000000001) : 10000000 ≤ 1/√z := by
  rw [le_one_div (by norm_num) (sqrt_pos.2 p), sqrt_le_iff]; /-> ⊢ 0 ≤ 1 / 10000000 ∧ z ≤ (1 / 10000000) ^ 2 -/ constructor <;> linarith
section
variable [HF] {z : ℝ}
lemma radOH (p : 0 < z) : 8 * (1/√z) ≤ GS 0 z + GS 5 z + GS 6 z + 0.000002 * (1/z) + 0.00001 ∧ 1/√z ≤ GS 1 z + GS 7 z + 0.000004 * (1/z) + 0.02 := by
  have e : 1/z = (1/√z)^2 := by simp [p.le]
  obtain h | h | ⟨-, i, l, t, T, Z⟩ := grid z
  --> h : z ≤ 1e-14
  · have n := near_le p.le h; have r := near_r p h
    --> n : ∀ (r : ℕ) (s : ℝ), near r s ≤ s * GS r z;  r : 10000000 ≤ 1 / √z
    have : 10000000 * (1/√z) ≤ 1/z := by nlinarith only [e, r]
    obtain ⟨a, b, -⟩ := F_near
    --> a : 0 ≤ near 0 1 + near 5 1 + near 6 1;  b : 0 ≤ near 1 1 + near 7 1
    constructor <;> linarith [n 0 1, n 1 1, n 5 1, n 6 1, n 7 1]
  --> h : 1000000000000 ≤ z
  · have n := far_le h
    --> n : ∀ (r : ℕ) (s : ℝ), far r s ≤ s * GS r z
    have : 1/√z ≤ 1/1000000 := one_div_le_one_div_of_le (by norm_num) (le_sqrt_of_sq_le (by linarith))
    obtain ⟨a, b, -⟩ := F_far
    --> a : -1e-6 ≤ far 0 1 + far 5 1 + far 6 1;  b : -1e-2 ≤ far 1 1 + far 7 1
    constructor <;> linarith [n 0 1, n 1 1, n 5 1, n 6 1, n 7 1, one_div_pos.2 p]
  --> i : ℕ;  l : i < 150000;  t : ℝ;  T : 0 ≤ t ∧ 0 ≤ 1 - t;  Z : z = (1 - t) * zz i + t * zz (i + 1)
  have A := mi_lin T Z (zz_pos _) (zz_pos _) p; have B := mi_inv T Z (zz_pos _) (zz_pos _) p; have C := mi_sq T Z (zz_pos _) (zz_pos _) p
  --> A : ∀ (r : ℕ) (s : ℝ), Mi t (s * GS r z) (lin r s (zz i) (zz i)) (lin r s (zz i) (zz (i + 1)))
  --> B : ∀ (c : ℝ), Mi t (c * (1 / z)) (linv c (zz i) (zz i)) (linv c (zz i) (zz (i + 1)))
  --> C : ∀ (c : ℝ), Mi t (c * (1 / √z)) (lsq c (zz i) (zz i)) (lsq c (zz i) (zz (i + 1)))
  have := ((((((A 0 1).add (A 5 1)).add (A 6 1)).add (B 0.000002)).add (C (-8))).addc 0.00001).ge T (F_loO i l 0 two_pos) (F_loO i l 1 one_lt_two)
  --> this : 0 ≤ 1 * GS 0 z + 1 * GS 5 z + 1 * GS 6 z + 2e-6 * (1 / z) + -8 * (1 / √z) + 1e-5
  have := (((((A 1 1).add (A 7 1)).add (B 0.000004)).add (C (-1))).addc 0.02).ge T (F_loH i l 0 two_pos) (F_loH i l 1 one_lt_two)
  --> this : 0 ≤ 1 * GS 1 z + 1 * GS 7 z + 4e-6 * (1 / z) + -1 * (1 / √z) + 2e-2
  constructor <;> linarith
lemma radG (z) (p : z ≥ 0) : 1/(0.499952*z+0.25) ≤ GS 2 z + 0.0000000003 := by
  obtain h | h | ⟨p, i, l, t, T, Z⟩ := grid z
  --> h : z ≤ 1e-14
  · have : 1/(0.499952*z+0.25) ≤ 1/(1/4) := one_div_le_one_div_of_le (by norm_num) (by linarith)
    linarith [near_le p h 2 1, F_near.2.2.1]
  --> h : 1000000000000 ≤ z
  · have : 1/(0.499952*z+0.25) ≤ 1/10000000000 := one_div_le_one_div_of_le (by norm_num) (by linarith)
    linarith [far_le h 2 1, F_far.2.2.1]
  --> p : 0 < z;  i : ℕ;  l : i < 150000;  t : ℝ;  T : 0 ≤ t ∧ 0 ≤ 1 - t
  --> Z : z = (1 - t) * zz i + t * zz (i + 1)
  have a := zz_pos i; have b := zz_pos (i+1)
  --> a : 0 < zz i;  b : 0 < zz (i + 1)
  linarith [(((mi_lin T Z a b p 2 1).add (mi_inv (z := 0.499952*z+0.25) (a := 0.499952*zz i+0.25) (b := 0.499952*zz (i+1)+0.25) T (by rw [Z]; ring) (by positivity) (by positivity) (by positivity) (-1))).addc 0.0000000003).ge T (F_loG i l 0 two_pos) (F_loG i l 1 one_lt_two)]
lemma radM (p : 0 ≤ z) : 0.0001 ≤ GS 4 z := by
  obtain h | h | ⟨p, i, l, t, T, Z⟩ := grid z
  --> h : z ≤ 1e-14
  · linarith [near_le p h 4 1, F_near.2.2.2.2]
  --> h : 1000000000000 ≤ z
  · linarith [far_le h 4 1, F_far.2.2.2.1]
  --> p : 0 < z;  i : ℕ;  l : i < 150000;  t : ℝ;  T : 0 ≤ t ∧ 0 ≤ 1 - t
  --> Z : z = (1 - t) * zz i + t * zz (i + 1)
  linarith [(mi_lin T Z (zz_pos _) (zz_pos _) p 4 1).ge T (F_loS i l 0 two_pos).1 (F_loS i l 1 one_lt_two).1]
lemma radS (p : 0 < z) : GS 3 z + 1 / GS 4 z - 0.003 ≤ 1/√z := by
  have m := radM p.le
  --> m : 1e-4 ≤ GS 4 z
  have K {a b : ℝ} (h : 0.0001 ≤ a ∧ 1 ≤ a * b) : 0 < a ∧ 1/a ≤ b := ⟨by linarith [h.1], (div_le_iff₀' (by linarith [h.1])).2 h.2⟩
  obtain h | h | ⟨p, i, l, t, T, Z⟩ := grid z
  --> h : z ≤ 1e-14
  · linarith [near_le p.le h 3 (-1), F_near.2.2.2.1, near_r p h, (K (b := 10000) ⟨m, by linarith⟩).2]
  --> h : 1000000000000 ≤ z
  · have k := K ⟨by linarith [F_far.2.2.2.1], F_far.2.2.2.2⟩
    --> k : 0 < far 4 1 ∧ 1 / far 4 1 ≤ far 3 (-1) + 3e-3
    linarith [far_le h 3 (-1), k.2, one_div_le_one_div_of_le k.1 ((far_le h 4 1).trans_eq (one_mul _)), show 0 ≤ 1/√z by positivity]
  --> i : ℕ;  l : i < 150000;  t : ℝ;  T : 0 ≤ t ∧ 0 ≤ 1 - t;  Z : z = (1 - t) * zz i + t * zz (i + 1)
  have A := mi_lin T Z (zz_pos _) (zz_pos _) p
  --> A : ∀ (r : ℕ) (s : ℝ), Mi t (s * GS r z) (lin r s (zz i) (zz i)) (lin r s (zz i) (zz (i + 1)))
  have B : _ * loS _ _ + _ * loS _ _ ≤ _ := ((A 3 (-1)).add (mi_sq T Z (zz_pos _) (zz_pos _) p 1)).addc 0.003
  --> B : (1 - t) * loS (zz i) (zz i) + t * loS (zz i) (zz (i + 1)) ≤ -1 * GS 3 z + 1 * (1 / √z) + 3e-3
  obtain ⟨a, b⟩ := K (F_loS i l 0 two_pos); obtain ⟨c, d⟩ := K (F_loS i l 1 one_lt_two)
  --> a : 0 < lin 4 1 (zz i) (zz (i + 0));  b : 1 / lin 4 1 (zz i) (zz (i + 0)) ≤ loS (zz i) (zz (i + 0))
  --> c : 0 < lin 4 1 (zz i) (zz (i + 1));  d : 1 / lin 4 1 (zz i) (zz (i + 1)) ≤ loS (zz i) (zz (i + 1))
  rw [add_zero] at a b
  --> a : 0 < lin 4 1 (zz i) (zz i);  b : 1 / lin 4 1 (zz i) (zz i) ≤ loS (zz i) (zz i)
  have C := (convexOn_zpow (𝕜 := ℝ) (-1)).2 a c T.2 T.1 (by ring)
  --> C : (fun x => x ^ (-1)) ((1 - t) • lin 4 1 (zz i) (zz i) + t • lin 4 1 (zz i) (zz (i + 1))) ≤ (1 - t) • (fun x => x ^ (-1)) (lin 4 1 (zz i) (zz i)) + t • (fun x => x ^ (-1)) (lin 4 1 (zz i) (zz (i + 1)))
  have D := one_div_le_one_div_of_le (convex_Ioi (0:ℝ) a c T.2 T.1 (by ring)) ((A 4 1).trans_eq (one_mul _))
  --> D : 1 / GS 4 z ≤ 1 / ((1 - t) * lin 4 1 (zz i) (zz i) + t * lin 4 1 (zz i) (zz (i + 1)))
  simp only [smul_eq_mul, zpow_neg_one, ← one_div] at C D
  --> C : 1 / ((1 - t) * lin 4 1 (zz i) (zz i) + t * lin 4 1 (zz i) (zz (i + 1))) ≤ (1 - t) * (1 / lin 4 1 (zz i) (zz i)) + t * (1 / lin 4 1 (zz i) (zz (i + 1)))
  linarith [mul_le_mul_of_nonneg_left b T.2, mul_le_mul_of_nonneg_left d T.1]
end

end
section
/-! ## Fixed-point arithmetic -/
lemma sm_eq (a b) : (sm a b : ℝ) = sv a * sv b + 18014398509481984 := by
  unfold sm sv
  --> ⊢ ↑(36028797018963968 + min a 268435456 * min b 268435456 - 134217728 * (min a 268435456 + min b 268435456)) = (↑(min a 268435456) - 134217728) * (↑(min b 268435456) - 134217728) + 18014398509481984
  have p := min_le_right a 268435456; have q := min_le_right b 268435456
  --> p : min a 268435456 ≤ 268435456;  q : min b 268435456 ≤ 268435456
  generalize min a 268435456 = a at *; generalize min b 268435456 = b at *
  --> p : a ≤ 268435456;  q : b ≤ 268435456
  --> ⊢ ↑(36028797018963968 + a * b - 134217728 * (a + b)) = (↑a - 134217728) * (↑b - 134217728) + 18014398509481984
  rw [Nat.cast_sub (by nlinarith)]; push_cast; /-> ⊢ 36028797018963968 + ↑a * ↑b - 134217728 * (↑a + ↑b) = (↑a - 134217728) * (↑b - 134217728) + 18014398509481984 -/ ring
lemma sdot (n) (f g : ℕ → ℕ) : ((∑ k ∈ range n, sm (f k) (g k) : ℕ) : ℝ) = ∑ k ∈ range n, sv (f k) * sv (g k) + n * 18014398509481984 := by simp [sm_eq, sum_add_distrib]
def Ap (a : ℕ) (x e : ℝ) := a ≤ 4611686018427387904 ∧ |x| ≤ 1 ∧ |vl a - x| ≤ e / 2305843009213693952
lemma ap_qz {x} (h : qz x ≤ 4611686018427387904) : Ap (qz x) x 1 := by
  unfold qz accept at *; generalize guess x = q at *; split_ifs at * with i
  --> q : ℕ;  i : |x| ≤ 1 ∧ |vl q - x| * 2305843009213693952 ≤ 1;  h : q ≤ 4611686018427387904  ⊢ Ap q x 1
  exacts [⟨h, i.1, by linarith [i.2]⟩, by omega]
lemma ap_q28 {x} (h : q28 x ≤ 268435456) : |x - sv (q28 x)| ≤ 1 := by
  unfold q28 accept28 at *; generalize guess28 x = q at *; split_ifs at * with i
  --> q : ℕ;  i : |x - sv q| ≤ 1;  h : q ≤ 268435456  ⊢ |x - sv q| ≤ 1
  exacts [i, by omega]
lemma Ap.to {a x e y d} (h : Ap a x e) (p : x = y) (q : e ≤ d) : Ap a y d := p ▸ ⟨h.1, h.2.1, by linarith [h.2.2]⟩
lemma Ap.mul {a x e b y d} (h : Ap a x e) (i : Ap b y d) : Ap (fm a b) (x*y) (e+d+4) := by
  obtain ⟨a1, a2, a3⟩ := h; obtain ⟨b1, b2, b3⟩ := i
  --> a1 : a ≤ 4611686018427387904;  a2 : |x| ≤ 1;  a3 : |vl a - x| ≤ e / 2305843009213693952
  --> b1 : b ≤ 4611686018427387904;  b2 : |y| ≤ 1;  b3 : |vl b - y| ≤ d / 2305843009213693952
  have E : a * b = 4611686018427387904 * (a/2147483648*(b/2147483648)) + 2147483648 * (a/2147483648*(b%2147483648)+a%2147483648*(b/2147483648)) + a%2147483648*(b%2147483648) := by
    conv_lhs => rw [← Nat.div_add_mod a 2147483648, ← Nat.div_add_mod b 2147483648]
    --> ⊢ (2147483648 * (a / 2147483648) + a % 2147483648) * (2147483648 * (b / 2147483648) + b % 2147483648) = …
    ring
  have L : a%2147483648*(b%2147483648) ≤ 2147483648*2147483648 := Nat.mul_le_mul (by omega) (by omega)
  have U : 2*(a*b) ≤ 4611686018427387904*(a+b) := by nlinarith only [a1, b1]
  have V : 4611686018427387904*(a+b) ≤ 2^124 + 2*(a*b) := by nlinarith only [a1, b1]
  have K : fm a b ≤ 4611686018427387904 ∧ 4611686018427387904*(fm a b + a + b) ≤ 2^124 + 2*(a*b) ∧ 2^124 + 2*(a*b) ≤ 4611686018427387904*(fm a b + a + b + 4) := by
    unfold fm; omega
  refine ⟨K.1, by grw [abs_mul, a2, b2, one_mul], ?_⟩
  --> ⊢ |vl (fm a b) - x * y| ≤ (e + d + 4) / 2305843009213693952
  obtain ⟨-, k, l⟩ := K; rify at k l a1
  --> k : 4611686018427387904 * (↑(fm a b) + ↑a + ↑b) ≤ 2 ^ 124 + 2 * (↑a * ↑b)
  --> l : 2 ^ 124 + 2 * (↑a * ↑b) ≤ 4611686018427387904 * (↑(fm a b) + ↑a + ↑b + 4)
  --> a1 : ↑a ≤ 4611686018427387904
  have A : |vl (fm a b) - vl a * vl b| ≤ 4/2305843009213693952 := by unfold vl; rw [abs_le]; /-> ⊢ -(4 / 2305843009213693952) ≤ ↑(fm a b) / 2305843009213693952 - 1 - (↑a / 2305843009213693952 - 1) * (↑b / 2305843009213693952 - 1) ∧ ↑(fm a b) / 2305843009213693952 - 1 - (↑a / 2305843009213693952 - 1) * (↑b / 2305843009213693952 - 1) ≤ 4 / 2305843009213693952 -/ constructor <;> linarith only [k, l]
  have B : |vl a| ≤ 1 := by unfold vl; rw [abs_le]; /-> ⊢ -1 ≤ ↑a / 2305843009213693952 - 1 ∧ ↑a / 2305843009213693952 - 1 ≤ 1 -/ constructor <;> linarith only [a1, a.cast_nonneg (α := ℝ)]
  grw [show vl (fm a b) - x*y = (vl (fm a b) - vl a * vl b) + vl a * (vl b - y) + y * (vl a - x) by ring, abs_add_le, abs_add_le, abs_mul, abs_mul, A, B, b2]; /-> ⊢ 4 / 2305843009213693952 + 1 * |vl b - y| + 1 * |vl a - x| ≤ (e + d + 4) / 2305843009213693952 -/ linarith only [a3, b3]
lemma Ap.fs {a x e} (h : Ap a x e) (i) : Ap (fs i a) (pm i * x) e := by
  unfold Numerics.fs pm; split_ifs
  --> h✝ : i % 2 = 0  ⊢ Ap a (1 * x) e
  · rwa [one_mul]
  --> h✝ : ¬i % 2 = 0  ⊢ Ap (4611686018427387904 - a) (-1 * x) e
  refine ⟨Nat.sub_le _ _, by simpa using h.2.1, le_of_eq_of_le ?_ h.2.2⟩
  --> ⊢ |vl (4611686018427387904 - a) - -1 * x| = |vl a - x|
  rw [← abs_neg, vl, Nat.cast_sub h.1, vl]; congr 1; push_cast; /-> ⊢ -((4611686018427387904 - ↑a) / 2305843009213693952 - 1 - -1 * x) = ↑a / 2305843009213693952 - 1 - x -/ ring
lemma ap_mean {n : ℕ} (K c : ℕ) (k : 0 < K) (C : K * c + 2305843009213693952 * n = 2305843009213693952 * K) {f : ℕ → ℕ} {x : ℕ → ℝ} {e} (h : ∀ i < n, Ap (f i) (x i) e) (p : 0 ≤ e) :
    Ap (c + ∑ i ∈ range n, f i / K) ((∑ i ∈ range n, x i) / K) (e + K) := by
  have l : n ≤ K := by omega
  have k' : (0:ℝ) < K := by positivity
  have S {y : ℕ → ℝ} {b} (h : ∀ i < n, |y i| ≤ b) (p : 0 ≤ b) : |(∑ i ∈ range n, y i) / K| ≤ b := by
    rw [abs_div, abs_of_pos k', div_le_iff₀' k']; grw [abs_sum_le_sum_abs, sle h]; simp; /-> ⊢ ↑n * b ≤ ↑K * b -/ gcongr
  refine ⟨Nat.le_of_mul_le_mul_left ?_ k, S (fun i l => (h i l).2.1) zero_le_one, ?_⟩
  --> ⊢ K * (c + ∑ i ∈ range n, f i / K) ≤ K * 4611686018427387904
  · have := sum_le_card_nsmul (range n) (fun i => K * (f i / K)) _ fun i l => (Nat.mul_div_le _ _).trans (h i (mem_range.1 l)).1
    --> this : ∑ i ∈ range n, K * (f i / K) ≤ #(range n) • 4611686018427387904
    rw [card_range, smul_eq_mul, ← mul_sum, mul_comm n] at this; /-> this : K * ∑ i ∈ range n, f i / K ≤ 4611686018427387904 * n -/ linarith
  --> ⊢ |vl (c + ∑ i ∈ range n, f i / K) - (∑ i ∈ range n, x i) / ↑K| ≤ (e + ↑K) / 2305843009213693952
  refine le_of_eq_of_le ?_ (S (y := fun i => vl (K * (f i / K)) - x i) (fun i l => ?_) (by positivity))
  --> ⊢ … = |(∑ i ∈ range n, (vl (K * (f i / K)) - x i)) / ↑K|
  · congr 1; rify at C; simp only [vl, sum_sub_distrib, ← sum_div, Nat.cast_mul, Nat.cast_add, Nat.cast_sum, ← mul_sum, sum_const, card_range, nsmul_eq_mul]; field_simp; /-> C : ↑K * ↑c + 2305843009213693952 * ↑n = 2305843009213693952 * ↑K  ⊢ (↑c + ∑ x ∈ range n, ↑(f x / K) - 2305843009213693952) * ↑K - 2305843009213693952 * ∑ i ∈ range n, x i = (∑ x ∈ range n, ↑(f x / K)) * ↑K - 2305843009213693952 * ↑n - 2305843009213693952 * ∑ i ∈ range n, x i -/ linarith
  --> i : ℕ;  l : i < n  ⊢ |vl (K * (f i / K)) - x i| ≤ (e + ↑K) / 2305843009213693952
  have a := abs_le.1 (h i l).2.2
  --> a : -(e / 2305843009213693952) ≤ vl (f i) - x i ∧ vl (f i) - x i ≤ e / 2305843009213693952
  have b := Nat.mul_div_le (f i) K; have c := Nat.lt_mul_div_succ (f i) k
  --> C : K * c✝ + 2305843009213693952 * n = 2305843009213693952 * K;  b : K * (f i / K) ≤ f i
  --> c : f i < K * (f i / K + 1)
  generalize f i / K = q at *; rify at b c; unfold vl at *; push_cast; rw [abs_le]; /-> a : -(e / 2305843009213693952) ≤ ↑(f i) / 2305843009213693952 - 1 - x i ∧ ↑(f i) / 2305843009213693952 - 1 - x i ≤ e / 2305843009213693952;  q : ℕ;  b : ↑K * ↑q ≤ ↑(f i);  c : ↑(f i) < ↑K * (↑q + 1)  ⊢ -((e + ↑K) / 2305843009213693952) ≤ ↑K * ↑q / 2305843009213693952 - 1 - x i ∧ ↑K * ↑q / 2305843009213693952 - 1 - x i ≤ (e + ↑K) / 2305843009213693952 -/ constructor <;> linarith [a.1, a.2]
lemma pm_eq (i) : pm i = (-1)^i := by simp [pm, neg_one_pow_eq_ite, Nat.even_iff]
lemma quad_err (n) (x : ℕ → ℝ) (A B : ℕ → ℕ → ℝ) (e : ℝ) (h : ∀ i < n, ∀ j < n, |B i j - A i j| ≤ e) : ∑ i ∈ range n, ∑ j ∈ range n, x i * A i j * x j ≤ ∑ i ∈ range n, ∑ j ∈ range n, x i * B i j * x j + n * e * ∑ i ∈ range n, x i * x i := by
  trans ∑ i ∈ range n, ∑ j ∈ range n, (x i * B i j * x j + e/2 * (x i * x i) + e/2 * (x j * x j))
  --> ⊢ … ≤ ∑ i ∈ range n, ∑ j ∈ range n, (x i * B i j * x j + e / 2 * (x i * x i) + e / 2 * (x j * x j))
  · refine sle fun i a => sle fun j b => ?_
    --> i : ℕ;  a : i < n;  j : ℕ;  b : j < n
    --> ⊢ x i * A i j * x j ≤ x i * B i j * x j + e / 2 * (x i * x i) + e / 2 * (x j * x j)
    obtain ⟨p, q⟩ := abs_le.1 (h i a j b)
    --> p : -e ≤ B i j - A i j;  q : B i j - A i j ≤ e
    nlinarith only [p, q, sq_nonneg (x i + x j), sq_nonneg (x i - x j)]
  --> ⊢ ∑ i ∈ range n, ∑ j ∈ range n, (x i * B i j * x j + e / 2 * (x i * x i) + e / 2 * (x j * x j)) ≤ …
  simp only [sum_add_distrib, sum_const, card_range, nsmul_eq_mul]; /-> ⊢ ∑ x_1 ∈ range n, ∑ x_2 ∈ range n, x x_1 * B x_1 x_2 * x x_2 + ∑ x_1 ∈ range n, ↑n * (e / 2 * (x x_1 * x x_1)) + ↑n * ∑ x_1 ∈ range n, e / 2 * (x x_1 * x x_1) ≤ ∑ x_1 ∈ range n, ∑ x_2 ∈ range n, x x_1 * B x_1 x_2 * x x_2 + ↑n * e * ∑ i ∈ range n, x i * x i -/ sumlin
lemma sum_err {n} {f g e : ℕ → ℝ} (h : ∀ i < n, |f i - g i| ≤ e i) : |∑ i ∈ range n, f i - ∑ i ∈ range n, g i| ≤ ∑ i ∈ range n, e i := by
  rw [← sum_sub_distrib]; exact (abs_sum_le_sum_abs _ _).trans (sle h)
lemma dl_comm (i j) : dl i j = dl j i := by simp only [dl, eq_comm]
lemma psd_dl (n) (x : ℕ → ℝ) : ∑ i ∈ range n, ∑ j ∈ range n, dl i j * (x i * x j) = ∑ i ∈ range n, x i * x i := sum_dl2 _ _

end
section
/-! ## The Galerkin projection -/
def kp (g a : ℕ) (x : E3) := ∑ s ∈ range 4, kc s * pr g a s x
@[fun_prop] lemma dec_kp (g a) : Dec (kp g a) := by unfold kp; /-> ⊢ Dec fun x => ∑ s ∈ range 4, kc s * pr g a s x -/ fun_prop
def Reg (u k : E3 → ℝ) := D1 u ∧ Dec k ∧ ∀ f, D1 f → Kf u f = ip k f
lemma d_prod (f h : Fin 3 → ℝ → ℝ) (d) (a : ∀ x, HasDerivAt (f d) (h d x) x) (b : ∀ e ≠ d, h e = f e) (x : E3) :
    HasLineDerivAt ℝ (fun x : E3 => ∏ e, f e (x e)) (∏ e, h e (x e)) x (Pi.single d 1) := by
  simpa [HasLineDerivAt, Fin.prod_univ_succAbove _ d, b] using ((a _).comp_const_add (x d) 0).mul_const (∏ e, f (d.succAbove e) (x (d.succAbove e)))
lemma reg_pr (g a) : Reg (pr g a 3) (kp g a) := by
  let h (d e : Fin 3) := if e = d then fn' (cf g e) (idx g a e) else fn (cf g e) (idx g a e) 0
  have D (d) : Dec fun x : E3 => ∏ e, h d e (x e) := dec_prod fun e => by simp only [h]; /-> d e : Fin 3  ⊢ Dec (if e = d then fn' (cf g ↑e) (idx g a ↑e) else fn (cf g ↑e) (idx g a ↑e) 0) -/ split_ifs <;> exact dec_pg (ex_pos _ _) _ _ _
  obtain ⟨A, B⟩ := D1.mk' (dec_pr g a 3) (fun d => d_prod (fun e => fn (cf g e) (idx g a e) (fl 3 e)) (h d) d (by simp [h, d_fn]) (by simp +contextual [h])) D
  --> A : D1 (pr g a 3);  B : ∀ (d : Fin 3), pd d (pr g a 3) = fun x => ∏ e, h d e (x e)
  refine ⟨A, dec_kp g a, fun f F => ?_⟩
  --> f : E3 → ℝ;  F : D1 f  ⊢ Kf (pr g a 3) f = ip (kp g a) f
  have C (d : Fin 3) := ibp (D d) (dec_pr g a d) F.1.tame (F.dpd d).tame (d_prod (h d) (fun e => fn (cf g e) (idx g a e) (fl d e)) d (by simp [h, fl, d_fn']) fun e n => by simp [h, fl, Fin.val_inj, n, n.symm]) (F.2 d).2
  --> C : ∀ (d : Fin 3), ip (fun x => ∏ e, h d e (x e)) (pd d f) = -ip (pr g a ↑d) f
  have := F.1
  --> this : Dec f
  simp only [Kf, B, C]; unfold kp; iplin; simp [Fin.sum_univ_three, sum_range_succ, kc]; /-> ⊢ 0.499952 * (-ip (pr g a 2) f + (-ip (pr g a 1) f + -ip (pr g a 0) f)) = -(0.499952 * ip (pr g a 0) f) + -(0.499952 * ip (pr g a 1) f) + -(0.499952 * ip (pr g a 2) f) -/ ring
lemma Reg.sum (n) (c : ℕ → ℝ) {u k : ℕ → E3 → ℝ} (h : ∀ i, Reg (u i) (k i)) : Reg (fun x => ∑ i ∈ range n, c i * u i x) (fun x => ∑ i ∈ range n, c i * k i x) := by
  obtain ⟨A, B⟩ := D1.sum n c fun i => (h i).1
  --> A : D1 fun x => ∑ i ∈ range n, c i * u i x
  --> B : ∀ (d : Fin 3), (pd d fun x => ∑ i ∈ range n, c i * u i x) = fun x => ∑ i ∈ range n, c i * pd d (u i) x
  have a (i) := (h i).1; have b (i) := (h i).2.1
  --> a : ∀ (i : ℕ), D1 (u i);  b : ∀ (i : ℕ), Dec (k i)
  refine ⟨A, by fun_prop, fun f F => ?_⟩
  --> f : E3 → ℝ;  F : D1 f
  --> ⊢ Kf (fun x => ∑ i ∈ range n, c i * u i x) f = ip (fun x => ∑ i ∈ range n, c i * k i x) f
  have := F.1; have e (i) := (a i).1
  --> this : Dec f;  e : ∀ (i : ℕ), Dec (u i)
  simp only [Kf, B]; iplin; simp only [← (h _).2.2 f F, Kf, Fin.sum_univ_three]; /-> ⊢ 0.499952 * (∑ x ∈ range n, c x * ip (pd 0 (u x)) (pd 0 f) + ∑ x ∈ range n, c x * ip (pd 1 (u x)) (pd 1 f) + ∑ x ∈ range n, c x * ip (pd 2 (u x)) (pd 2 f)) + 0.25 * ∑ x ∈ range n, c x * ip (u x) f = ∑ x ∈ range n, c x * (0.499952 * (ip (pd 0 (u x)) (pd 0 f) + ip (pd 1 (u x)) (pd 1 f) + ip (pd 2 (u x)) (pd 2 f)) + 0.25 * ip (u x) f) -/ sumring
def bp (g i : ℕ) (x : E3) := ∑ a ∈ range 388, Cp g i a * pr g a 3 x
def kb (g i : ℕ) (x : E3) := ∑ a ∈ range 388, Cp g i a * kp g a x
lemma reg_bp (g i) : Reg (bp g i) (kb g i) := Reg.sum _ _ (reg_pr g)
@[fun_prop] lemma dec_bp (g a) : Dec (bp g a) := (reg_bp g a).1.1
@[fun_prop] lemma dec_kb (g a) : Dec (kb g a) := (reg_bp g a).2.1
lemma KK_eq (g a b) : ip (kp g a) (pr g b 3) = KK g a b := by unfold kp; iplin; /-> ⊢ ∑ x ∈ range 4, kc x * ip (pr g a x) (pr g b 3) = KK g a b -/ simp only [ip_pr, KK]
lemma Kp_eq (g i j) : ip (kb g i) (bp g j) = Kp g i j := by unfold kb bp; iplin; simp only [KK_eq, Kp, KC]; /-> ⊢ ∑ x ∈ range 388, Cp g j x * ∑ x_1 ∈ range 388, Cp g i x_1 * KK g x_1 x = ∑ a ∈ range 388, Cp g i a * ∑ b ∈ range 388, Cp g j b * KK g a b -/ sumring
lemma Kf_add {r u k} (a : D1 r) (b : Reg u k) : Kf (fun x => r x + 1 * u x) (fun x => r x + 1 * u x) = Kf r r + 2 * ip k r + ip k u := by
  have c := b.1; have := a.1; have := c.1
  --> c : D1 u;  this✝ : Dec r;  this : Dec u
  rw [← b.2.2 r a, ← b.2.2 u c]; simp only [Kf, (a.lin c 1).2]; iplin; simp only [ip_comm r u, ip_comm (pd _ r) (pd _ u), Fin.sum_univ_three]; ring
def Perp (g : ℕ) (r : E3 → ℝ) := D1 r ∧ ∀ c : ℕ → ℝ, ip (fun x => ∑ i ∈ range 388, c i * kb g i x) r = 0
lemma ip_pc (n) (c : ℕ → ℝ) {f : ℕ → E3 → ℝ} (h : ∀ i, Pc (f i)) {r} (a : Pc r) : ip (fun x => ∑ i ∈ range n, c i * f i x) r = ∑ i ∈ range n, c i * ip (f i) r := by
  simp only [ip, sum_mul, mul_assoc, ← integral_const_mul]; /-> ⊢ ∫ (x : E3), ∑ x_1 ∈ range n, c x_1 * (f x_1 x * r x) = ∑ i ∈ range n, ∫ (a : E3), c i * (f i a * r a) -/ exact integral_finset_sum _ fun i _ => ((h i).mul a).const_mul _
section
variable [HF] {g : ℕ} (G : g < 4)
include G
lemma galerkin {f} (F : D1 f) : ∃ r, ∃ c : ℕ → ℝ, Perp g r ∧ f = fun x => r x + 1 * ∑ i ∈ range 388, c i * bp g i x := by
  have X (v : Fin 388 → ℝ) : ∃ c : ℕ → ℝ, v = fun i : Fin 388 => c i := ⟨fun i => if h : i < 388 then v ⟨i, h⟩ else 0, by simp⟩
  have I : Function.Injective (mat 388 (Kp g)).mulVecLin := by
    rw [injective_iff_map_eq_zero]; intro v h
    --> v : Fin 388 → ℝ;  h : (mat 388 (Kp g)).mulVecLin v = 0  ⊢ v = 0
    obtain ⟨c, rfl⟩ := X v
    --> c : ℕ → ℝ;  h : ((mat 388 (Kp g)).mulVecLin fun i => c ↑i) = 0  ⊢ (fun i => c ↑i) = 0
    have a : ∑ i ∈ range 388, c i * ∑ j ∈ range 388, Kp g i j * c j = 0 := by
      simp only [sum_range]; /-> ⊢ ∑ i, c ↑i * ∑ i_1, Kp g ↑i ↑i_1 * c ↑i_1 = 0 -/ exact sum_eq_zero fun i _ => mul_eq_zero_of_right _ (congrFun h i)
    have b := (F_Kp g G).2 c; have d := psd_dl 388 c
    --> d : ∑ i ∈ range 388, ∑ j ∈ range 388, dl i j * (c i * c j) = ∑ i ∈ range 388, c i * c i
    have : ∑ i ∈ range 388, c i * c i ≤ 0 := by revert a b d; sumlin
    funext i; /-> i : Fin 388  ⊢ c ↑i = 0 i -/ exact (sum_mul_self_eq_zero_iff _ _).1 (this.antisymm (sum_nonneg fun _ _ => mul_self_nonneg _)) i.1 (mem_range.2 i.2)
  obtain ⟨v, h⟩ := LinearMap.surjective_of_injective I fun i => ip (kb g i) f
  --> v : Fin 388 → ℝ;  h : (mat 388 (Kp g)).mulVecLin v = fun i => ip (kb g ↑i) f
  obtain ⟨c, rfl⟩ := X v
  --> c : ℕ → ℝ;  h : ((mat 388 (Kp g)).mulVecLin fun i => c ↑i) = fun i => ip (kb g ↑i) f
  refine ⟨_, c, ⟨(F.lin (Reg.sum 388 c (reg_bp g)).1 (-1)).1, fun d => ?_⟩, by funext x; /-> x : E3  ⊢ f x = f x + -1 * ∑ i ∈ range 388, c i * bp g i x + 1 * ∑ i ∈ range 388, c i * bp g i x -/ ring⟩
  --> d : ℕ → ℝ
  --> ⊢ (ip (fun x => ∑ i ∈ range 388, d i * kb g i x) fun x => f x + -1 * ∑ i ∈ range 388, c i * bp g i x) = 0
  have a : ∑ i ∈ range 388, d i * ∑ j ∈ range 388, Kp g i j * c j = ∑ i ∈ range 388, d i * ip (kb g i) f := by
    simp only [sum_range]; /-> ⊢ ∑ i, d ↑i * ∑ i_1, Kp g ↑i ↑i_1 * c ↑i_1 = ∑ i, d ↑i * ip (kb g ↑i) f -/ exact sum_congr rfl fun i _ => congrArg _ (congrFun h i)
  have := F.1; iplin; simp only [Kp_eq]; revert a; /-> this : Dec f  ⊢ ∑ i ∈ range 388, d i * ∑ j ∈ range 388, Kp g i j * c j = ∑ i ∈ range 388, d i * ip (kb g i) f → ∑ x ∈ range 388, d x * ip (kb g x) f + -1 * ∑ x ∈ range 388, c x * ∑ x_1 ∈ range 388, d x_1 * Kp g x_1 x = 0 -/ sumlin
lemma dual {r} (R : Perp g r) (n) (c : ℕ → ℝ) {f : ℕ → E3 → ℝ} (h : ∀ i, Pc (f i)) :
    2 * ∑ i ∈ range n, c i * ip (f i) r ≤ Kf r r + ∑ i ∈ range n, ∑ j ∈ range n, c i * c j * Gf (f i) (f j) - ∑ p ∈ range 388, (∑ i ∈ range n, c i * ip (f i) (bp g p))^2 := by
  simp only [← ip_pc n c h R.1.1.pc, ← ip_pc n c h (dec_bp _ _).pc, ← Gf_sum n c h]
  --> ⊢ 2 * ip (fun x => ∑ i ∈ range n, c i * f i x) r ≤ (Kf r r + Gf (fun x => ∑ i ∈ range n, c i * f i x) fun x => ∑ i ∈ range n, c i * f i x) - ∑ x ∈ range 388, ip (fun x => ∑ i ∈ range n, c i * f i x) (bp g x) ^ 2
  have P := Pc.sum n c h
  --> P : Pc fun x => ∑ i ∈ range n, c i * f i x
  generalize (fun x => ∑ i ∈ range n, c i * f i x) = F at *
  --> F : E3 → ℝ;  P : Pc F  ⊢ 2 * ip F r ≤ Kf r r + Gf F F - ∑ x ∈ range 388, ip F (bp g x) ^ 2
  have U := Reg.sum 388 (fun p => ip F (bp g p)) (reg_bp g)
  --> U : Reg (fun x => ∑ i ∈ range 388, ip F (bp g i) * bp g i x) fun x => ∑ i ∈ range 388, ip F (bp g i) * kb g i x
  have a := green radG P (R.1.lin U.1 1).1
  --> a : (2 * ip F fun x => r x + 1 * ∑ i ∈ range 388, ip F (bp g i) * bp g i x) ≤ (Kf (fun x => r x + 1 * ∑ i ∈ range 388, ip F (bp g i) * bp g i x) fun x => r x + 1 * ∑ i ∈ range 388, ip F (bp g i) * bp g i x) + Gf F F
  have e {u} (d : Dec u) : ip F (fun x => r x + 1 * u x) = ip F r + ip u F := by
    rw [ip_comm u]; simp only [ip, one_mul, mul_add]; /-> ⊢ ∫ (x : E3), F x * r x + F x * u x = (∫ (x : E3), F x * r x) + ∫ (x : E3), F x * u x -/ exact integral_add (P.mul R.1.1.pc) (P.mul d.pc)
  rw [Kf_add R.1 U, R.2, e U.1.1, ip_pc _ _ (fun i => (dec_bp g i).pc) P] at a
  --> a : 2 * (ip F r + ∑ i ∈ range 388, ip F (bp g i) * ip (bp g i) F) ≤ (Kf r r + 2 * 0 + ip (fun x => ∑ i ∈ range 388, ip F (bp g i) * kb g i x) fun x => …) + Gf F F
  have b := (F_Kp g G).1 fun p => ip F (bp g p); have d := psd_dl 388 fun p => ip F (bp g p)
  --> b : 0 ≤ ∑ i ∈ range 388, ∑ j ∈ range 388, ip F (bp g i) * (fun i j => dl i j - Kp g i j) i j * ip F (bp g j)
  --> d : ∑ i ∈ range 388, ∑ j ∈ range 388, dl i j * (ip F (bp g i) * ip F (bp g j)) = ∑ i ∈ range 388, ip F (bp g i) * ip F (bp g i)
  revert a b d; iplin; simp only [Kp_eq, ip_comm (bp _ _) F]; /-> ⊢ 2 * (ip F r + ∑ x ∈ range 388, ip F (bp g x) * ip F (bp g x)) ≤ Kf r r + 2 * 0 + ∑ x ∈ range 388, ip F (bp g x) * ∑ x_1 ∈ range 388, ip F (bp g x_1) * Kp g x_1 x + Gf F F → 0 ≤ ∑ x ∈ range 388, ∑ x_1 ∈ range 388, ip F (bp g x) * (dl x x_1 - Kp g x x_1) * ip F (bp g x_1) → ∑ i ∈ range 388, ∑ j ∈ range 388, dl i j * (ip F (bp g i) * ip F (bp g j)) = ∑ x ∈ range 388, ip F (bp g x) * ip F (bp g x) → … -/ sumlin
end
/-! ## The boxes -/
def bx (g i : ℕ) := box (lo g i ·) (hi g i ·)
def lf (g i : ℕ) := bx g (nI g + i)
lemma pc_lf (g i) : Pc (lf g i) := by unfold lf bx; /-> ⊢ Pc (box (fun x => lo g (nI g + i) ↑x) fun x => hi g (nI g + i) ↑x) -/ exact pc_box _ _
def omega (x : E3) := omg ((x 1 ^ 2 - 1.88320729)^2) (x 0 ^ 2 + x 2 ^ 2) (x 1 ^ 2)
lemma omega_ge (x) : 0.006 ≤ omega x := by unfold omega omg; rw [add_assoc]; /-> ⊢ 6e-3 ≤ 6e-3 + (55e-3 * (x 1 ^ 2 - 1.88320729) ^ 2 + (x 0 ^ 2 + x 2 ^ 2) * (0.5 + 6e-3 * (x 0 ^ 2 + x 2 ^ 2) + 3e-2 * x 1 ^ 2)) -/ exact le_add_of_nonneg_right (by positivity)
lemma omega_pos (x) : 0 < omega x := by linarith [omega_ge x]
def xc (d : Fin 3) (x : E3) := x d
@[fun_prop] lemma tame_xc (d) : Tame (xc d) := tame_id.ev d
@[fun_prop] lemma tame_omega : Tame omega := by
  change Tame fun x => omg ((xc 1 x ^ 2 - 1.88320729)^2) (xc 0 x ^ 2 + xc 2 x ^ 2) (xc 1 x ^ 2); unfold omg; /-> ⊢ Tame fun x => 6e-3 + 55e-3 * (xc 1 x ^ 2 - 1.88320729) ^ 2 + (xc 0 x ^ 2 + xc 2 x ^ 2) * (0.5 + 6e-3 * (xc 0 x ^ 2 + xc 2 x ^ 2) + 3e-2 * xc 1 x ^ 2) -/ fun_prop
lemma Tame.inv {V : Type} [Wt V] [TopologicalSpace V] {f : V → ℝ} (h : Tame f) {c} (l : ∀ x, c ≤ f x) (p : 0 < c) : Tame fun x => 1 / f x :=
  tame_bd (continuous_const.div h.1 fun x => (p.trans_le (l x)).ne') (1/c) fun x => by rw [abs_of_pos (one_div_pos.2 (p.trans_le (l x)))]; /-> ⊢ 1 / f x ≤ 1 / c -/ exact one_div_le_one_div_of_le p (l x)
def Wo (x) := 1 / omega x
@[fun_prop] lemma tame_Wo : Tame Wo := tame_omega.inv omega_ge (by norm_num)
def gu (g A k : ℕ) := g3 (ge (A%2) k) (RR g A)
@[fun_prop] lemma tame_gu (g A k) : Tame (gu g A k) := tame_g3 (ge_nn _ _) _
def Vt (g : ℕ) (x : E3) := ∑ A ∈ range 4, ∑ k ∈ range 21, vc A k * gu g A k x + Wo x
@[fun_prop] lemma tame_Vt (g) : Tame (Vt g) := by unfold Vt; /-> ⊢ Tame fun x => ∑ A ∈ range 4, ∑ k ∈ range 21, vc A k * gu g A k x + Wo x -/ fun_prop
lemma dn_le {a b x : ℝ} (h : a ≤ x ∧ x ≤ b) (c) : dn a b c ≤ (x-c)^2 ∧ (x-c)^2 ≤ df a b c := by
  simp only [dn, df, sq_le_sq]; /-> ⊢ |max (max (a - c) (c - b)) 0| ≤ |x - c| ∧ |x - c| ≤ |max (b - c) (c - a)| -/ grind
lemma Vup_ge {g i x} (h : bx g i x ≠ 0) : Vt g x ≤ Vup g i := by
  simp only [bx, box_if, ite_ne_right_iff] at h
  --> h : (∀ (d : Fin 3), lo g i ↑d < x d ∧ x d ≤ hi g i ↑d) ∧ 1 ≠ 0
  have D (d) := dn_le ⟨(h.1 d).1.le, (h.1 d).2⟩
  --> D : ∀ (d : Fin 3) (c : ℝ), dn (lo g i ↑d) (hi g i ↑d) c ≤ (x d - c) ^ 2 ∧ (x d - c) ^ 2 ≤ df (lo g i ↑d) (hi g i ↑d) c
  refine add_le_add (sle fun A _ => sle fun k _ => le_max' _ ?_ ?_) ?_
  --> A : ℕ;  x✝¹ : A < 4;  k : ℕ;  x✝ : k < 21
  --> ⊢ rexp (-ge (A % 2) k * ∑ d ∈ range 3, df (lo g i d) (hi g i d) (RR g A d)) ≤ gu g A k x
  iterate 2
    refine exp_le_exp.2 (mul_le_mul_of_nonpos_left ?_ (neg_nonpos.2 (ge_nn _ _)))
    rw [sum_range]; exact sum_le_sum fun d _ => by simp only [D]
  --> ⊢ Wo x ≤ 1 / omg (dn (sq0 g i 1) (df (lo g i 1) (hi g i 1) 0) 1.88320729) (sq0 g i 0 + sq0 g i 2) (sq0 g i 1)
  have a (d) := D d 0; simp only [sub_zero] at a
  --> a : ∀ (d : Fin 3), dn (lo g i ↑d) (hi g i ↑d) 0 ≤ x d ^ 2 ∧ x d ^ 2 ≤ df (lo g i ↑d) (hi g i ↑d) 0
  have n (a b c) : 0 ≤ dn a b c := sq_nonneg _
  have p (d) : 0 ≤ sq0 g i d := n _ _ _
  have := p 0; have := p 1; have := p 2
  --> this✝¹ : 0 ≤ sq0 g i 0;  this✝ : 0 ≤ sq0 g i 1;  this : 0 ≤ sq0 g i 2
  refine one_div_le_one_div_of_le (by unfold omg dn; positivity) ?_
  --> ⊢ omg (dn (sq0 g i 1) (df (lo g i 1) (hi g i 1) 0) 1.88320729) (sq0 g i 0 + sq0 g i 2) (sq0 g i 1) ≤ omega x
  unfold omega omg; gcongr
  --> ⊢ dn (sq0 g i 1) (df (lo g i 1) (hi g i 1) 0) 1.88320729 ≤ (x 1 ^ 2 - 1.88320729) ^ 2
  exacts [(dn_le (a 1) _).1, (a 0).1, (a 2).1, (a 0).1, (a 2).1, (a 1).1]
section
variable [HF] {g : ℕ} (G : g < 4)
include G
lemma part (x) : ∑ i ∈ range (nI g+1), lf g i x = bx g 0 x := by
  have A : ∑ i ∈ range (nI g), bx g i x = ∑ j ∈ range (2*nI g), bx g (ch g j + 1) x := by
    rw [sum_blk]; refine sc fun i l => ?_
    --> i : ℕ;  l : i < nI g  ⊢ bx g i x = ∑ i_1 ∈ range 2, bx g (ch g (2 * i + i_1) + 1) x
    have S := F_split g G i l
    --> S : ∀ d < 3, ax g i < 3 ∧ lo g (ch g (2 * i) + 1) d = lo g i d ∧ hi g (ch g (2 * i + 1) + 1) d = hi g i d ∧ if d = ax g i then hi g (ch g (2 * i) + 1) d = lo g (ch g (2 * i + 1) + 1) d else hi g (ch g (2 * i) + 1) d = hi g i d ∧ lo g (ch g (2 * i + 1) + 1) d = lo g i d
    obtain ⟨d, e⟩ : ∃ d : Fin 3, ax g i = d := ⟨⟨_, (S 0 (by omega)).1⟩, rfl⟩
    simp only [sum_range_succ, sum_range_zero, zero_add, add_zero, bx, box, Fin.prod_univ_succAbove _ d]
    have a := (S d d.2).2; have b (k) := (S (d.succAbove k) (Fin.is_lt _)).2
    --> a : lo g (ch g (2 * i) + 1) ↑d = lo g i ↑d ∧ hi g (ch g (2 * i + 1) + 1) ↑d = hi g i ↑d ∧ if ↑d = ax g i then hi g (ch g (2 * i) + 1) ↑d = lo g (ch g (2 * i + 1) + 1) ↑d else hi g (ch g (2 * i) + 1) ↑d = hi g i ↑d ∧ lo g (ch g (2 * i + 1) + 1) ↑d = lo g i ↑d
    --> ⊢ (long)
    simp only [e, Fin.val_inj, Fin.succAbove_ne, if_true, if_false] at a b
    --> a : lo g (ch g (2 * i) + 1) ↑d = lo g i ↑d ∧ hi g (ch g (2 * i + 1) + 1) ↑d = hi g i ↑d ∧ hi g (ch g (2 * i) + 1) ↑d = lo g (ch g (2 * i + 1) + 1) ↑d
    --> b : ∀ (k : Fin 2), lo g (ch g (2 * i) + 1) ↑(d.succAbove k) = lo g i ↑(d.succAbove k) ∧ hi g (ch g (2 * i + 1) + 1) ↑(d.succAbove k) = hi g i ↑(d.succAbove k) ∧ hi g (ch g (2 * i) + 1) ↑(d.succAbove k) = hi g i ↑(d.succAbove k) ∧ lo g (ch g (2 * i + 1) + 1) ↑(d.succAbove k) = lo g i ↑(d.succAbove k)
    --> ⊢ (long)
    have p := F_lohi g G (ch g (2*i)+1) (Nat.succ_lt_succ (F_ch g G _ (by omega)).1) d d.2
    --> p : lo g (ch g (2 * i) + 1) ↑d < hi g (ch g (2 * i) + 1) ↑d  ⊢ (long)
    have q := F_lohi g G (ch g (2*i+1)+1) (Nat.succ_lt_succ (F_ch g G _ (by omega)).1) d d.2
    --> q : lo g (ch g (2 * i + 1) + 1) ↑d < hi g (ch g (2 * i + 1) + 1) ↑d  ⊢ (long)
    simp only [a, b, ← add_mul] at p q ⊢; congr 1; clear S a b; unfold ind; /-> p : lo g i ↑d < lo g (ch g (2 * i + 1) + 1) ↑d;  q : lo g (ch g (2 * i + 1) + 1) ↑d < hi g i ↑d  ⊢ (if lo g i ↑d < x d ∧ x d ≤ hi g i ↑d then 1 else 0) = (if lo g i ↑d < x d ∧ x d ≤ lo g (ch g (2 * i + 1) + 1) ↑d then 1 else 0) + if lo g (ch g (2 * i + 1) + 1) ↑d < x d ∧ x d ≤ hi g i ↑d then 1 else 0 -/ grind
  have c (j) (h : j ∈ range (2*nI g)) := F_ch g G j (mem_range.1 h)
  --> c : ∀ j ∈ range (2 * nI g), ch g j < 2 * nI g ∧ ci g j < 2 * nI g ∧ ci g (ch g j) = j ∧ ch g (ci g j) = j
  rw [sum_nbij' (s := range (2*nI g)) (t := range (2*nI g)) (g := fun j => bx g (j+1) x) (ch g) (ci g) (fun j h => mem_range.2 (c j h).1) (fun j h => mem_range.2 (c j h).2.1) (fun j h => (c j h).2.2.1) (fun j h => (c j h).2.2.2) fun _ _ => rfl] at A
  --> A : ∑ i ∈ range (nI g), bx g i x = ∑ x_1 ∈ range (2 * nI g), bx g (x_1 + 1) x
  have B := sum_range_add (bx g · x) (nI g) (nI g+1)
  --> B : ∑ x_1 ∈ range (nI g + (nI g + 1)), bx g x_1 x = ∑ x_1 ∈ range (nI g), bx g x_1 x + ∑ x_1 ∈ range (nI g + 1), bx g (nI g + x_1) x
  rw [← add_assoc, ← two_mul, sum_range_succ'] at B; unfold lf; /-> B : ∑ k ∈ range (2 * nI g), bx g (k + 1) x + bx g 0 x = …  ⊢ ∑ i ∈ range (nI g + 1), bx g (nI g + i) x = bx g 0 x -/ linarith
lemma Vt_out {x : E3} (d) (h : 9 ≤ |x d|) : Vt g x ≤ 0.0775 := by
  have D (A) (l : A < 4) : 49 ≤ ds x (RR g A ·) := by
    refine le_trans ?_ (single_le_sum (fun _ _ => sq_nonneg _) (mem_univ d))
    --> ⊢ 49 ≤ (x d - (fun x => RR g A ↑x) d) ^ 2
    have : 7 ≤ |x d - RR g A d| := by linarith [(F_root g G d d.2 A l).2.2, abs_sub_abs_le_abs_sub (x d) (RR g A d)]
    rw [← sq_abs]; /-> ⊢ 49 ≤ |x d - (fun x => RR g A ↑x) d| ^ 2 -/ nlinarith only [this]
  have W : Wo x ≤ 1/79 := by
    refine one_div_le_one_div_of_le (by norm_num) ?_
    --> ⊢ 79 ≤ omega x
    have a : 81 ≤ x d ^ 2 := by rw [← sq_abs]; /-> ⊢ 81 ≤ |x d| ^ 2 -/ nlinarith only [h]
    have b : 0 ≤ (x 0^2 + x 2^2) * x 1^2 := by positivity
    have c := sq_nonneg (x 0); have e := sq_nonneg (x 2); have f := sq_nonneg (x 1^2 - 1.88320729)
    --> c : 0 ≤ x 0 ^ 2;  e : 0 ≤ x 2 ^ 2;  f : 0 ≤ (x 1 ^ 2 - 1.88320729) ^ 2
    unfold omega omg
    --> ⊢ 79 ≤ 6e-3 + 55e-3 * (x 1 ^ 2 - 1.88320729) ^ 2 + (x 0 ^ 2 + x 2 ^ 2) * (0.5 + 6e-3 * (x 0 ^ 2 + x 2 ^ 2) + 3e-2 * x 1 ^ 2)
    obtain rfl | rfl | rfl : d = 0 ∨ d = 1 ∨ d = 2 := by omega
    all_goals nlinarith only [a, b, c, e, f]
  obtain ⟨a, b, c, e, f⟩ := F_out
  --> a : ∑ A ∈ range 4, ∑ i ∈ range 20, max (vc A (i + 1) * 0) (vc A (i + 1) * rexp (-ge (A % 2) (i + 1) * 49)) ≤ 11e-3
  --> b : gc 1 0 ≤ 54e-3;  c : gc 0 0 ≤ -37e-3;  e : ge 0 0 ≤ 52e-4;  f : 22e-4 ≤ ge 1 0
  have R : ∑ A ∈ range 4, ∑ k ∈ range 20, vc A (k+1) * gu g A (k+1) x ≤ 0.011 := le_trans (sle fun A l => sle fun k _ => le_max' _ (exp_pos _).le (exp_le_exp.2 (mul_le_mul_of_nonpos_left (D A l) (neg_nonpos.2 (ge_nn _ _))))) a
  have P (A) (l : A < 2) : gc 0 0 * g3 (ge 0 0) (RR g (2*A)) x + gc 1 0 * g3 (ge 1 0) (RR g (2*A+1)) x ≤ 0.0268 := by
    have t : ds x (RR g (2*A) ·) ≤ 1.25 * ds x (RR g (2*A+1) ·) + 5 * 3.4 := by
      grw [← F_OH g G A l]; simp only [ds, sum_range, mul_sum, ← sum_add_distrib]
      --> ⊢ ∑ x_1, (x x_1 - RR g (2 * A) ↑x_1) ^ 2 ≤ ∑ x_1, (1.25 * (x x_1 - RR g (2 * A + 1) ↑x_1) ^ 2 + 5 * (RR g (2 * A) ↑x_1 - RR g (2 * A + 1) ↑x_1) ^ 2)
      exact sum_le_sum fun d _ => by linarith only [sq_nonneg (x d + 4 * RR g (2*A) d - 5 * RR g (2*A+1) d)]
    have u := ds_nn x (RR g (2*A) ·); have v := ds_nn x (RR g (2*A+1) ·)
    --> u : 0 ≤ ds x fun x => RR g (2 * A) ↑x;  v : 0 ≤ ds x fun x => RR g (2 * A + 1) ↑x
    have k : (-0.09+1) * g3 (ge 1 0) (RR g (2*A+1)) x ^ 3 ≤ g3 (ge 0 0) (RR g (2*A)) x := by
      unfold g3; grw [add_one_le_exp, ← exp_nat_mul, ← exp_add, exp_le_exp]; push_cast; /-> ⊢ -9e-2 + 3 * (-ge 1 0 * ds x fun d => RR g (2 * A + 1) ↑d) ≤ -ge 0 0 * ds x fun d => RR g (2 * A) ↑d -/ nlinarith only [t, u, v, e, f]
    have p : 0 < g3 (ge 1 0) (RR g (2*A+1)) x := exp_pos _
    have q : 0 < g3 (ge 0 0) (RR g (2*A)) x := exp_pos _
    grw [b, c]; generalize g3 (ge 1 0) _ x = y at k p
    --> y : ℝ;  k : (-9e-2 + 1) * y ^ 3 ≤ g3 (ge 0 0) (RR g (2 * A)) x;  p : 0 < y
    --> ⊢ -37e-3 * g3 (ge 0 0) (RR g (2 * A)) x + 54e-3 * y ≤ 268e-4
    linarith only [k, p, show 0 ≤ (y-0.732)^2*(y+1.464) by positivity]
  have p := P 0 two_pos; have q := P 1 one_lt_two
  --> p : gc 0 0 * g3 (ge 0 0) (RR g (2 * 0)) x + gc 1 0 * g3 (ge 1 0) (RR g (2 * 0 + 1)) x ≤ 268e-4
  --> q : gc 0 0 * g3 (ge 0 0) (RR g (2 * 1)) x + gc 1 0 * g3 (ge 1 0) (RR g (2 * 1 + 1)) x ≤ 268e-4
  simp only [Vt, sum_range_succ' _ 20, sum_add_distrib]; grw [R]
  --> ⊢ 11e-3 + ∑ x_1 ∈ range 4, vc x_1 0 * gu g x_1 0 x + Wo x ≤ 775e-4
  simp [sum_range_succ, vc, gu] at p q ⊢; /-> p : gc 0 0 * g3 (ge 0 0) (RR g 0) x + gc 1 0 * g3 (ge 1 0) (RR g 1) x ≤ 268e-4;  q : gc 0 0 * g3 (ge 0 0) (RR g 2) x + gc 1 0 * g3 (ge 1 0) (RR g 3) x ≤ 268e-4  ⊢ 11e-3 + (gc 0 0 * g3 (ge 0 0) (RR g 0) x + gc 1 0 * g3 (ge 1 0) (RR g 1) x + gc 0 0 * g3 (ge 0 0) (RR g 2) x + gc 1 0 * g3 (ge 1 0) (RR g 3) x) + Wo x ≤ 775e-4 -/ linarith only [p, q, W]
lemma Vt_le (x) : Vt g x ≤ ∑ i ∈ range (nI g+1), VV g i * lf g i x + 0.0775 := by
  have a : (Vt g x - 0.0775) * bx g 0 x ≤ ∑ i ∈ range (nI g+1), VV g i * lf g i x := by
    rw [← part G, mul_sum]; refine sle fun i _ => ?_
    --> i : ℕ;  x✝ : i < nI g + 1  ⊢ (Vt g x - 775e-4) * lf g i x ≤ VV g i * lf g i x
    by_cases h : lf g i x = 0
    --> h : lf g i x = 0
    · simp [h]
    --> h : ¬lf g i x = 0
    exact mul_le_mul_of_nonneg_right (le_max_of_le_left (sub_le_sub_right (Vup_ge h) _)) (by unfold lf bx; /-> ⊢ 0 ≤ box (fun x => lo g (nI g + i) ↑x) (fun x => hi g (nI g + i) ↑x) x -/ apply box_nn)
  rw [bx, box_if] at a; split_ifs at a with h
  --> h : ∀ (d : Fin 3), lo g 0 ↑d < x d ∧ x d ≤ hi g 0 ↑d
  --> a : (Vt g x - 775e-4) * 1 ≤ ∑ i ∈ range (nI g + 1), VV g i * lf g i x
  · linarith
  --> h : ¬∀ (d : Fin 3), lo g 0 ↑d < x d ∧ x d ≤ hi g 0 ↑d
  --> a : (Vt g x - 775e-4) * 0 ≤ ∑ i ∈ range (nI g + 1), VV g i * lf g i x
  obtain ⟨d, h⟩ := not_forall.1 h
  --> d : Fin 3;  h : ¬(lo g 0 ↑d < x d ∧ x d ≤ hi g 0 ↑d)
  simp only [F_root g G d d.2 0 four_pos] at h
  --> h : ¬(-9 < x d ∧ x d ≤ 9)
  linarith [Vt_out G (x := x) d (by contrapose! h; /-> h : |x d| < 9  ⊢ -9 < x d ∧ x d ≤ 9 -/ exact ⟨(abs_lt.1 h).1, (abs_lt.1 h).2.le⟩)]
lemma lohi {i} (l : i < nI g+1) (d : Fin 3) : lo g (nI g+i) d < hi g (nI g+i) d := F_lohi g G _ (by omega) d d.2
lemma Gcell_eq {i j} (a : i < nI g+1) (b : j < nI g+1) : Gcell g i j = ww g i * ww g j * Gf (lf g i) (lf g j) := by
  refine congrArg _ (congrArg₂ _ (sc fun t l => ?_) ?_)
  --> t : ℕ;  l : t < 21
  --> ⊢ gw t * (av2 g 0 (iv g (nI g + i) 0) (iv g (nI g + j) 0) t * av2 g 1 (iv g (nI g + i) 1) (iv g (nI g + j) 1) t * av2 g 2 (iv g (nI g + i) 2) (iv g (nI g + j) 2) t) = gw t * K3 (gt t) (lf g i) (lf g j)
  · have p : 0 < gt t := by have := (F_pos t l).1; unfold gt; /-> this : 0 < ge 2 t  ⊢ 0 < 1 / (4 * ge 2 t) -/ positivity
    unfold lf bx box; rw [K3_prod]; simp only [KI_ind p (lohi G a _) (lohi G b _)]; rw [Fin.prod_univ_three]; rfl
  --> ⊢ (if i = j then 3e-10 * vol g i else 0) = 3e-10 * ip (lf g i) (lf g j)
  have z (i x) : lf g i x = 0 ∨ lf g i x = 1 := by rw [lf, bx, box_if]; /-> ⊢ (if ∀ (d : Fin 3), lo g (nI g + i) ↑d < x d ∧ x d ≤ hi g (nI g + i) ↑d then 1 else 0) = 0 ∨ (if ∀ (d : Fin 3), lo g (nI g + i) ↑d < x d ∧ x d ≤ hi g (nI g + i) ↑d then 1 else 0) = 1 -/ split_ifs <;> simp
  split_ifs with h
  --> h : i = j  ⊢ 3e-10 * vol g i = 3e-10 * ip (lf g i) (lf g j)
  · have e (x) : lf g i x * lf g i x = lf g i x := by rcases z i x with h | h <;> simp [h]
    have f (d) := i_ind (lohi G a d) continuous_const hasDerivAt_id'
    --> f : ∀ (d : Fin 3), ∫ (x : ℝ), ind (lo g (nI g + i) ↑d) (hi g (nI g + i) ↑d) x * 1 = hi g (nI g + i) ↑d - lo g (nI g + i) ↑d
    simp only [mul_one] at f
    --> f : ∀ (d : Fin 3), ∫ (x : ℝ), … = …
    simp only [← h, ip, e, vol, prod_range, ← f, ← integral_fintype_prod_volume_eq_prod]; /-> ⊢ 3e-10 * ∫ (x : Fin 3 → ℝ), ∏ i_1, ind (lo g (nI g + i) ↑i_1) (hi g (nI g + i) ↑i_1) (x i_1) = 3e-10 * ∫ (x : E3), lf g i x -/ rfl
  --> h : ¬i = j  ⊢ 0 = 3e-10 * ip (lf g i) (lf g j)
  have e (x) : lf g i x * lf g j x = 0 := by
    have := add_le_sum (f := (lf g · x)) (fun i _ => by rcases z i x with h | h <;> simp [h]) (mem_range.2 a) (mem_range.2 b) h
    --> this : lf g i x + lf g j x ≤ ∑ k ∈ range (nI g + 1), lf g k x
    rw [part G, bx, box_if] at this
    --> this : lf g i x + lf g j x ≤ if ∀ (d : Fin 3), lo g 0 ↑d < x d ∧ x d ≤ hi g 0 ↑d then 1 else 0
    rcases z i x with h | h <;> rcases z j x with k | k <;> simp [h, k]; /-> h : lf g i x = 1;  k : lf g j x = 1  ⊢ False -/ split_ifs at this <;> linarith
  simp [ip, e]
lemma Xq_eq {i p} (a : i < nI g+1) (b : p < 388) : |16777216 * (ww g i * ip (lf g i) (bp g p)) - sv (Xq g i p)| ≤ 1 := by
  suffices ip (lf g i) (bp g p) = ∑ a ∈ range (min (p+2) 388), Cp g p a * Xp g i a by rw [this]; /-> this : ip (lf g i) (bp g p) = ∑ a ∈ range (min (p + 2) 388), Cp g p a * Xp g i a  ⊢ |16777216 * (ww g i * ∑ a ∈ range (min (p + 2) 388), Cp g p a * Xp g i a) - sv (Xq g i p)| ≤ 1 -/ exact ap_q28 (F_Xq g G i a p b)
  unfold bp; rw [ip_comm, ip_pc _ _ (fun _ => (dec_pr _ _ _).pc) (pc_lf _ _), sum_cut (min_le_right _ _) fun c l m => by simp [(F_Cp g G p b c l).resolve_left (by omega)]]
  --> ⊢ ∑ i_1 ∈ range 388, Cp g p i_1 * ip (pr g i_1 3) (lf g i) = ∑ i_1 ∈ range 388, Cp g p i_1 * Xp g i i_1
  refine sc fun c _ => congrArg _ ?_
  --> c : ℕ;  x✝ : c < 388  ⊢ ip (pr g c 3) (lf g i) = Xp g i c
  trans ∏ d : Fin 3, ∫ x, ind (lo g (nI g+i) d) (hi g (nI g+i) d) x * fn (cf g d) (idx g c d) 0 x
  --> ⊢ ip (pr g c 3) (lf g i) = ∏ d, ∫ (x : ℝ), ind (lo g (nI g + i) ↑d) (hi g (nI g + i) ↑d) x * fn (cf g ↑d) (idx g c ↑d) 0 x
  · rw [ip_comm]; simp only [← integral_fintype_prod_volume_eq_prod, prod_mul_distrib, ip, pr, fl3]; /-> ⊢ ∫ (x : E3), lf g i x * ∏ x_1, fn (cf g ↑x_1) (idx g c ↑x_1) 0 (x x_1) = ∫ (x : Fin 3 → ℝ), (∏ x_1, ind (lo g (nI g + i) ↑x_1) (hi g (nI g + i) ↑x_1) (x x_1)) * ∏ x_1, fn (cf g ↑x_1) (idx g c ↑x_1) 0 (x x_1) -/ rfl
  --> ⊢ ∏ d, ∫ (x : ℝ), ind (lo g (nI g + i) ↑d) (hi g (nI g + i) ↑d) x * fn (cf g ↑d) (idx g c ↑d) 0 x = Xp g i c
  simp only [i_indfn (lohi G a _), Xp, prod_range]; /-> ⊢ ∏ x, nm (cf g ↑x) (idx g c ↑x) * (anti (dg (cf g ↑x) (idx g c ↑x)) (ex (cf g ↑x) (idx g c ↑x)) (hi g (nI g + i) ↑x - cen (cf g ↑x) (idx g c ↑x)) - anti (dg (cf g ↑x) (idx g c ↑x)) (ex (cf g ↑x) (idx g c ↑x)) (lo g (nI g + i) ↑x - cen (cf g ↑x) (idx g c ↑x))) = ∏ i_1, av1 g (↑i_1) (iv g (nI g + i) ↑i_1) (idx g c ↑i_1) -/ rfl
lemma means {r} (R : Perp g r) : ∑ i ∈ range (nI g+1), (ww g i * ip (lf g i) r)^2 ≤ (0.69 - th2 g) * Kf r r := by
  have L : 0 < 0.69 - th2 g := by linarith [(F_th2 g G).2]
  obtain ⟨y, Y⟩ : ∃ y : ℕ → ℝ, ∀ i, ww g i * ip (lf g i) r = (0.69 - th2 g) * y i := ⟨_, fun i => (mul_div_cancel₀ _ L.ne').symm⟩
  have a := dual G R (nI g+1) (fun i => y i * ww g i) (pc_lf g)
  --> a : 2 * ∑ i ∈ range (nI g + 1), y i * ww g i * ip (lf g i) r ≤ Kf r r + ∑ i ∈ range (nI g + 1), ∑ j ∈ range (nI g + 1), y i * ww g i * (y j * ww g j) * Gf (lf g i) (lf g j) - ∑ p ∈ range 388, (∑ i ∈ range (nI g + 1), y i * ww g i * ip (lf g i) (bp g p)) ^ 2
  have b := psd_wt (F_cell g G) (fun i a j b => by simp only [Mcell, Gcell_eq G a b, Gcell_eq G b a, XX, sdot]; rw [dl_comm, Gf_comm]; sumring) y
  rw [sc fun i a => sc fun j b => by rw [Mcell, Gcell_eq G a b, XX, sdot, Nat.cast_ofNat, add_sub_cancel_right]] at b
  have c := congrArg ((0.688 - th2 g) * ·) (psd_dl (nI g+1) y)
  --> c : (0.688 - th2 g) * ∑ i ∈ range (nI g + 1), ∑ j ∈ range (nI g + 1), dl i j * (y i * y j) = (0.688 - th2 g) * ∑ i ∈ range (nI g + 1), y i * y i
  have n : 0 ≤ ∑ i ∈ range (nI g+1), y i ^ 2 := by positivity
  have d : ∑ p ∈ range 388, (0.99998/281474976710656 * (∑ i ∈ range (nI g+1), y i * sv (Xq g i p))^2 - (∑ i ∈ range (nI g+1), y i * ww g i * ip (lf g i) (bp g p))^2) ≤ ∑ p ∈ range 388, 0.000001 * ∑ i ∈ range (nI g+1), y i ^ 2 := by
    refine sle fun p l => ?_
    --> p : ℕ;  l : p < 388
    --> ⊢ 0.99998 / 281474976710656 * (∑ i ∈ range (nI g + 1), y i * sv (Xq g i p)) ^ 2 - (∑ i ∈ range (nI g + 1), y i * ww g i * ip (lf g i) (bp g p)) ^ 2 ≤ 1e-6 * ∑ i ∈ range (nI g + 1), y i ^ 2
    have e := sum_mul_sq_le_sq_mul_sq (range (nI g+1)) y fun i => 16777216 * (ww g i * ip (lf g i) (bp g p)) - sv (Xq g i p)
    --> e : (∑ i ∈ range (nI g + 1), y i * (16777216 * (ww g i * ip (lf g i) (bp g p)) - sv (Xq g i p))) ^ 2 ≤ (∑ i ∈ range (nI g + 1), y i ^ 2) * ∑ i ∈ range (nI g + 1), (16777216 * (ww g i * ip (lf g i) (bp g p)) - sv (Xq g i p)) ^ 2
    grw [sle fun i a => (sq_le_one_iff_abs_le_one _).2 (Xq_eq G a l), sum_const, card_range, nsmul_one, Nat.cast_le (α := ℝ).2 (F_nI g G)] at e
    --> e : … ≤ (∑ i ∈ range (nI g + 1), y i ^ 2) * ↑4000
    simp only [mul_sub, sum_sub_distrib, mul_left_comm _ (16777216:ℝ), ← mul_sum] at e
    --> e : (16777216 * ∑ i ∈ range (nI g + 1), y i * (ww g i * ip (lf g i) (bp g p)) - ∑ x ∈ range (nI g + 1), y x * sv (Xq g x p)) ^ 2 ≤ …
    simp only [mul_assoc]; push_cast at e
    --> e : … ≤ (∑ i ∈ range (nI g + 1), y i ^ 2) * 4000
    --> ⊢ … - (∑ x ∈ range (nI g + 1), y x * (ww g x * ip (lf g x) (bp g p))) ^ 2 ≤ …
    linarith only [e, n, sq_nonneg (50000 * 16777216 * (∑ i ∈ range (nI g+1), y i * (ww g i * ip (lf g i) (bp g p))) - 49999 * ∑ i ∈ range (nI g+1), y i * sv (Xq g i p))]
  simp only [mul_assoc (y _), Y] at a ⊢
  --> a : 2 * ∑ x ∈ range (nI g + 1), y x * ((0.69 - th2 g) * y x) ≤ Kf r r + ∑ x ∈ range (nI g + 1), ∑ x_1 ∈ range (nI g + 1), y x * (ww g x * (y x_1 * ww g x_1) * Gf (lf g x) (lf g x_1)) - ∑ x ∈ range 388, (∑ x_1 ∈ range (nI g + 1), y x_1 * (ww g x_1 * ip (lf g x_1) (bp g x))) ^ 2
  --> ⊢ ∑ x ∈ range (nI g + 1), ((0.69 - th2 g) * y x) ^ 2 ≤ (0.69 - th2 g) * Kf r r
  have : (0.69 - th2 g) * ∑ i ∈ range (nI g+1), y i ^ 2 ≤ Kf r r := by revert a b c n d; rw [sum_const]; simp only [card_range, nsmul_eq_mul, Nat.cast_ofNat]; sumlin
  grw [← this]; apply le_of_eq; /-> ⊢ … = (0.69 - th2 g) * ((0.69 - th2 g) * ∑ i ∈ range (nI g + 1), y i ^ 2) -/ sumring
lemma coer {r} (R : Perp g r) : ∫ x, Vt g x * (r x * r x) ≤ (1 - th2 g) * Kf r r := by
  have D := R.1; have d := D.1
  --> D : D1 r;  d : Dec r
  have S {f : E3 → ℝ} (h : Dec f) : Pc (f · ^ 2) := by simpa only [sq] using (h.mul h.tame).pc
  have P (c) := Pc.sum (nI g+1) c (pc_lf g)
  --> P : ∀ (c : ℕ → ℝ), Pc fun x => ∑ i ∈ range (nI g + 1), c i * lf g i x
  have a : ∫ x, Vt g x * (r x * r x) ≤ ∑ i ∈ range (nI g+1), VV g i * ip (lf g i) (r · ^ 2) + 0.0775 * ip r r := by
    have i := (P (VV g)).mul (S d); have j := (d.mul d.tame).int.const_mul 0.0775
    --> i : Integrable (fun x => (∑ i ∈ range (nI g + 1), VV g i * lf g i x) * r x ^ 2) volume
    --> j : Integrable (fun x => 775e-4 * (r x * r x)) volume
    rw [← ip_pc _ _ (pc_lf g) (S d), ip, ip, ← integral_const_mul, ← integral_add i j]
    --> ⊢ ∫ (x : E3), Vt g x * (r x * r x) ≤ ∫ (a : E3), (∑ i ∈ range (nI g + 1), VV g i * lf g i a) * r a ^ 2 + 775e-4 * (r a * r a)
    refine integral_mono (Dec.int (by fun_prop)) (i.add j) fun x => ?_
    --> x : E3
    --> ⊢ Vt g x * (r x * r x) ≤ (∑ i ∈ range (nI g + 1), VV g i * lf g i x) * r x ^ 2 + 775e-4 * (r x * r x)
    dsimp only; rw [← sq]; /-> ⊢ Vt g x * r x ^ 2 ≤ (∑ i ∈ range (nI g + 1), VV g i * lf g i x) * r x ^ 2 + 775e-4 * r x ^ 2 -/ grw [Vt_le G x, add_mul]
  have b (k) : ∑ i ∈ range (nI g+1), 1 * ip (lf g i) (pd k r · ^ 2) ≤ ip (pd k r) (pd k r) := by
    rw [← ip_pc _ _ (pc_lf g) (S (D.dpd k))]
    --> ⊢ (ip (fun x => ∑ i ∈ range (nI g + 1), 1 * lf g i x) fun x => pd k r x ^ 2) ≤ ip (pd k r) (pd k r)
    refine integral_mono ((P _).mul (S (D.dpd k))) (Dec.int (by fun_prop)) fun x => ?_
    --> x : E3
    --> ⊢ (fun x => ∑ i ∈ range (nI g + 1), 1 * lf g i x) x * (fun x => pd k r x ^ 2) x ≤ pd k r x * pd k r x
    simp only [one_mul, part G, bx, box_if]; /-> ⊢ (if ∀ (d : Fin 3), lo g 0 ↑d < x d ∧ x d ≤ hi g 0 ↑d then 1 else 0) * pd k r x ^ 2 ≤ pd k r x * pd k r x -/ split_ifs <;> simp [sq, mul_self_nonneg]
  have c : ∑ i ∈ range (nI g+1), VV g i * ip (lf g i) (r · ^ 2) ≤ ∑ i ∈ range (nI g+1), ((ww g i * ip (lf g i) r)^2 + 1.52/9.8596 * ∑ k, ip (lf g i) (pd k r · ^ 2)) := by
    refine sle fun i l => ?_
    --> i : ℕ;  l : i < nI g + 1
    --> ⊢ (VV g i * ip (lf g i) fun x => r x ^ 2) ≤ (ww g i * ip (lf g i) r) ^ 2 + …
    have v : 0 ≤ VV g i := le_max_right _ _
    rw [mul_pow, ww, vol, prod_range, sq_sqrt (div_nonneg v (prod_nonneg fun d _ => sub_nonneg.2 (lohi G l d).le))]
    --> ⊢ … ≤ (VV g i / ∏ i_1, (hi g (nI g + i) ↑i_1 - lo g (nI g + i) ↑i_1)) * ip (lf g i) r ^ 2 + …
    rcases v.eq_or_lt with h | h
    --> h : 0 = VV g i
    · have : 0 ≤ ∑ k, ip (lf g i) (pd k r · ^ 2) := sum_nonneg fun _ _ => integral_nonneg fun _ => mul_nonneg (by unfold lf bx; apply box_nn) (sq_nonneg _)
      rw [← h, zero_div]; /-> ⊢ (0 * ip (lf g i) fun x => r x ^ 2) ≤ 0 * ip (lf g i) r ^ 2 + … -/ linarith only [this]
    --> h : 0 < VV g i
    unfold lf bx
    --> ⊢ (VV g i * ip (box (fun x => lo g (nI g + i) ↑x) fun x => hi g (nI g + i) ↑x) fun x => r x ^ 2) ≤ … * ip (box (fun x => lo g (nI g + i) ↑x) fun x => hi g (nI g + i) ↑x) r ^ 2 + 1.52 / 9.8596 * ∑ k, ip (box (fun x => lo g (nI g + i) ↑x) fun x => hi g (nI g + i) ↑x) fun x => pd k r x ^ 2
    grw [poi_box (C := 1.52/VV g i/9.8596) (lohi G l) (fun d => by gcongr; exact (le_div_iff₀' h).2 (F_size g G i l d d.2)) D]
    --> ⊢ VV g i * (ip (box (fun d => lo g (nI g + i) ↑d) fun d => hi g (nI g + i) ↑d) r ^ 2 / ∏ d, (hi g (nI g + i) ↑d - lo g (nI g + i) ↑d) + 1.52 / VV g i / 9.8596 * ∑ d, ip (box (fun d => lo g (nI g + i) ↑d) fun d => hi g (nI g + i) ↑d) fun x => pd d r x ^ 2) ≤ …
    apply le_of_eq; field_simp
  simp only [sum_add_distrib, ← mul_sum, Fin.sum_univ_three, one_mul, show (1.52:ℝ)/9.8596 = 15200/98596 by norm_num] at b c
  --> b : ∀ (k : Fin 3), (∑ x ∈ range (nI g + 1), ip (lf g x) fun x => pd k r x ^ 2) ≤ ip (pd k r) (pd k r)
  --> c : … ≤ ∑ x ∈ range (nI g + 1), (ww g x * ip (lf g x) r) ^ 2 + 15200 / 98596 * (((∑ x ∈ range (nI g + 1), ip (lf g x) fun x => pd 0 r x ^ 2) + ∑ x ∈ range (nI g + 1), ip (lf g x) fun x => pd 1 r x ^ 2) + ∑ x ∈ range (nI g + 1), ip (lf g x) fun x => pd 2 r x ^ 2)
  have e : Kf r r = _ := Kf.eq_1 r r
  --> e : Kf r r = 0.499952 * ∑ d, ip (pd d r) (pd d r) + 0.25 * ip r r
  rw [Fin.sum_univ_three] at e
  --> e : Kf r r = 0.499952 * (ip (pd 0 r) (pd 0 r) + ip (pd 1 r) (pd 1 r) + ip (pd 2 r) (pd 2 r)) + 0.25 * ip r r
  linarith [b 0, b 1, b 2, means G R, ip_nn (pd 0 r), ip_nn (pd 1 r), ip_nn (pd 2 r)]
end
def Wb (c b : ℕ) := if b < c+1 then wt c b else 0

end
section
/-! ## The matrix `ht` lies below the screened one-electron operator -/
def Ul (g : ℕ) (x : E3) := ∑ u ∈ range 42, uc u * gu g (uA u) (ui u) x
def Uf (g : ℕ) (x : E3) := ∑ A ∈ range 4, ∑ k ∈ range 21, gc (A%2) k * gu g A k x
def Uh (g : ℕ) (x : E3) := ∑ A ∈ range 4, ∑ k ∈ range 21, hc A k * gu g A k x
@[fun_prop] lemma tame_Ul (g) : Tame (Ul g) := by unfold Ul; /-> ⊢ Tame fun x => ∑ u ∈ range 42, uc u * gu g (uA u) (ui u) x -/ fun_prop
@[fun_prop] lemma tame_Uf (g) : Tame (Uf g) := by unfold Uf; /-> ⊢ Tame fun x => ∑ A ∈ range 4, ∑ k ∈ range 21, gc (A % 2) k * gu g A k x -/ fun_prop
@[fun_prop] lemma tame_Uh (g) : Tame (Uh g) := by unfold Uh; /-> ⊢ Tame fun x => ∑ A ∈ range 4, ∑ k ∈ range 21, hc A k * gu g A k x -/ fun_prop
def mixf (f : ℕ → ℕ → ℝ) := mix (f 0 0) (f 0 1) (f 0 2) (f 1 0) (f 1 1) (f 1 2) (f 2 0) (f 2 1) (f 2 2)
def io (f h : E3 → ℝ) := ∫ x, f x * h x * omega x
lemma io_comm (f h) : io f h = io h f := by simp only [io, mul_comm (f _)]
lemma io_sum (n) (c : ℕ → ℝ) {f : ℕ → E3 → ℝ} (a : ∀ i, Dec (f i)) {h} (b : Dec h) : io (fun x => ∑ i ∈ range n, c i * f i x) h = ∑ i ∈ range n, c i * io (f i) h := by
  simp only [io, sum_mul, mul_assoc]; /-> ⊢ ∫ (x : E3), ∑ x_1 ∈ range n, c x_1 * (f x_1 x * (h x * omega x)) = ∑ x ∈ range n, c x * ∫ (x_1 : E3), f x x_1 * (h x_1 * omega x_1) -/ ilin
def gp (g u a : ℕ) (x : E3) := gu g (uA u) (ui u) x * pr g a 3 x
def up (g a : ℕ) (x : E3) := ∑ u ∈ range 42, uc u * gp g u a x
@[fun_prop] lemma dec_gp (g u a) : Dec (gp g u a) := by unfold gp; /-> ⊢ Dec fun x => gu g (uA u) (ui u) x * pr g a 3 x -/ fun_prop
@[fun_prop] lemma dec_up (g a) : Dec (up g a) := by unfold up; /-> ⊢ Dec fun x => ∑ u ∈ range 42, uc u * gp g u a x -/ fun_prop
lemma io_pr (g a s b s') {e t : ℝ} (he : 0 ≤ e) (ht : 0 ≤ t) (R S) : io (fun x => g3 e R x * pr g a s x) (fun x => g3 t S x * pr g b s' x) =
    mixf fun d k => BW (cf g d) (idx g a d) (fl s d) (idx g b d) (fl s' d) e (R d) t (S d) (2*k) := by
  have A (i j k : ℕ) := i_pr g a s b s' he ht R S fun d => if d = 0 then 2*i else if d = 1 then 2*j else 2*k
  --> A : ∀ (i j k : ℕ), (∫ (x : E3), pr g a s x * pr g b s' x * g3 e R x * g3 t S x * ∏ d, x d ^ if ↑d = 0 then 2 * i else if ↑d = 1 then 2 * j else 2 * k) = ∏ d ∈ range 3, BW (cf g d) (idx g a d) (fl s d) (idx g b d) (fl s' d) e (R d) t (S d) (if d = 0 then 2 * i else if d = 1 then 2 * j else 2 * k)
  simp [prod_range_succ, Fin.prod_univ_three, -pow_ite] at A
  --> A : ∀ (i j k : ℕ), ∫ (x : E3), … * (x 0 ^ (2 * i) * x 1 ^ (2 * j) * x 2 ^ (2 * k)) = BW (cf g 0) (idx g a 0) (fl s 0) (idx g b 0) (fl s' 0) e (R 0) t (S 0) (2 * i) * BW (cf g 1) (idx g a 1) (fl s 1) (idx g b 1) (fl s' 1) e (R 1) t (S 1) (2 * j) * BW (cf g 2) (idx g a 2) (fl s 2) (idx g b 2) (fl s' 2) e (R 2) t (S 2) (2 * k)
  obtain ⟨F, h⟩ : ∃ F : ℕ → ℕ → ℕ → E3 → ℝ, ∀ i j k x, pr g a s x * pr g b s' x * g3 e R x * g3 t S x * (xc 0 x^(2*i) * xc 1 x^(2*j) * xc 2 x^(2*k)) = F i j k x := ⟨_, fun _ _ _ _ => rfl⟩
  have D (i j k) : Dec (F i j k) := by have := tame_g3 he R; have := tame_g3 ht S; rw [← funext (h i j k)]; /-> this✝ : Tame (g3 e R);  this : Tame (g3 t S)  ⊢ Dec fun x => pr g a s x * pr g b s' x * g3 e R x * g3 t S x * (xc 0 x ^ (2 * i) * xc 1 x ^ (2 * j) * xc 2 x ^ (2 * k)) -/ fun_prop
  simp only [xc] at h; simp only [h] at A
  --> h : ∀ (i j k : ℕ) (x : E3), … * (x 0 ^ (2 * i) * x 1 ^ (2 * j) * x 2 ^ (2 * k)) = F i j k x
  --> A : ∀ (i j k : ℕ), ∫ (x : E3), F i j k x = …
  trans ∫ x, om0 * F 0 0 0 x - om1 * F 0 1 0 x + 0.055 * F 0 2 0 x + 0.5 * (F 1 0 0 x + F 0 0 1 x) + 0.03 * (F 1 1 0 x + F 0 1 1 x) + 0.006 * (F 2 0 0 x + F 0 0 2 x) + 0.012 * F 1 0 1 x
  --> ⊢ … = ∫ (x : E3), om0 * F 0 0 0 x - om1 * F 0 1 0 x + 55e-3 * F 0 2 0 x + 0.5 * (F 1 0 0 x + F 0 0 1 x) + 3e-2 * (F 1 1 0 x + F 0 1 1 x) + 6e-3 * (F 2 0 0 x + F 0 0 2 x) + 12e-3 * F 1 0 1 x
  · simp only [io, ← h, omega, omg, om0, om1]; congr with x; /-> x : E3  ⊢ (long) -/ ring
  --> ⊢ ∫ (x : E3), om0 * F 0 0 0 x - om1 * F 0 1 0 x + 55e-3 * F 0 2 0 x + 0.5 * (F 1 0 0 x + F 0 0 1 x) + 3e-2 * (F 1 1 0 x + F 0 1 1 x) + 6e-3 * (F 2 0 0 x + F 0 0 2 x) + 12e-3 * F 1 0 1 x = …
  ilin; simp only [A, mixf, mix]; ring
def Phi (g i : ℕ) := if i < 388 then up g (i%388) else if i < 776 then kp g (i%388) else pr g (i%388) 3
lemma dec_Phi (g i) : Dec (Phi g i) := by unfold Phi; /-> ⊢ Dec (if i < 388 then up g (i % 388) else if i < 776 then kp g (i % 388) else pr g (i % 388) 3) -/ split_ifs <;> fun_prop
lemma sum3 (f : ℕ → ℝ) : ∑ i ∈ range 1022, f i = ∑ i ∈ range 388, f i + ∑ i ∈ range 388, f (388+i) + ∑ i ∈ range 246, f (776+i) := by rw [← sum_range_add, ← sum_range_add]
def Lv (v : ℕ → ℝ) (T : ℕ → ℕ → ℝ) (a : ℕ) := ∑ j ∈ range 634, v j * T j a
lemma nlt (a i : ℕ) : (a + i < a) = False := by simp
section
variable [HF] {g : ℕ} (G : g < 4)
include G
lemma Om_eq {i j} (l : j < i+1) : Om g i j = wt i j * io (Phi g i) (Phi g j) := by
  have P (a s b t) : PP g a s b t = io (pr g a s) (pr g b t) := by have := io_pr g a s b t le_rfl le_rfl 0 0; simp only [g3_z, one_mul] at this; /-> this : (io (fun x => pr g a s x) fun x => pr g b t x) = mixf fun d k => BW (cf g d) (idx g a d) (fl s d) (idx g b d) (fl t d) 0 (0 d) 0 (0 d) (2 * k) -/ exact this.symm
  simp only [Om, if_neg (show ¬ i < j by omega), Phi]
  have A := F_idx g G (i%388) (by omega); have B := F_idx g G (j%388) (by omega); have U := F_uid g G
  --> A : ∀ d < 3, idx g (i % 388) d < nj (cf g d) ∧ nj (cf g d) ≤ 110
  --> B : ∀ d < 3, idx g (j % 388) d < nj (cf g d) ∧ nj (cf g d) ≤ 110
  --> U : ∀ u < 42, ∀ d < 3, uid g u d < nu (cf g d) ∧ nu (cf g d) ≤ 42 ∧ ue (cf g d) (uid g u d) = ge (uA u % 2) (ui u) ∧ un (cf g d) (uid g u d) = Rn g (uA u) d
  --> ⊢ (long)
  generalize i%388 = a at *; generalize j%388 = b at *
  --> a : ℕ;  A : ∀ d < 3, idx g a d < nj (cf g d) ∧ nj (cf g d) ≤ 110;  b : ℕ
  --> B : ∀ d < 3, idx g b d < nj (cf g d) ∧ nj (cf g d) ≤ 110  ⊢ (long)
  have M {f h : ℕ → ℕ → ℝ} (e : ∀ d < 3, ∀ k, f d k = h d k) : mixf f = mixf h := by simp [mixf, e]
  have Q (s) : PU g a s b = io (pr g a s) (up g b) := by
    unfold up; rw [io_comm, io_sum _ _ (fun _ => dec_gp _ _ _) (dec_pr _ _ _)]
    --> ⊢ PU g a s b = ∑ i ∈ range 42, uc i * io (gp g i b) (pr g a s)
    refine sc fun u l => congrArg _ ?_
    --> u : ℕ;  l : u < 42  ⊢ (long)
    have := io_pr g a s b 3 le_rfl (ge_nn (uA u%2) (ui u)) 0 (RR g (uA u)); simp only [g3_z, one_mul] at this
    --> this : (io (fun x => pr g a s x) fun x => g3 (ge (uA u % 2) (ui u)) (RR g (uA u)) x * pr g b 3 x) = mixf fun d k => BW (cf g d) (idx g a d) (fl s d) (idx g b d) (fl 3 d) 0 (0 d) (ge (uA u % 2) (ui u)) (RR g (uA u) d) (2 * k)
    --> ⊢ (long)
    rw [io_comm]; refine Eq.trans (M (f := fun d k => T3 (cf g d) (idx g a d) (fl s d) (idx g b d) (uid g u d) k) fun d m k => ?_) this.symm
    --> d : ℕ;  m : d < 3;  k : ℕ
    --> ⊢ T3 (cf g d) (idx g a d) (fl s d) (idx g b d) (uid g u d) k = BW (cf g d) (idx g a d) (fl s d) (idx g b d) (fl 3 d) 0 (0 d) (ge (uA u % 2) (ui u)) (RR g (uA u) d) (2 * k)
    simp [T3, A d m, B d m, U u l d m, RR, fl3 ⟨d, m⟩]
  have R : UU g a b = io (up g a) (up g b) := by
    trans ∑ u ∈ range 42, ∑ v ∈ range 42, uc u * uc v * io (gp g u a) (gp g v b)
    swap
    --> ⊢ ∑ u ∈ range 42, ∑ v ∈ range 42, uc u * uc v * io (gp g u a) (gp g v b) = io (up g a) (up g b)
    · rw [funext (up.eq_1 g a), io_sum _ _ (fun _ => dec_gp _ _ _) (dec_up _ _)]; unfold up
      --> ⊢ … = ∑ i ∈ range 42, uc i * io (gp g i a) fun x => ∑ u ∈ range 42, uc u * gp g u b x
      simp only [io_comm (gp g _ a), io_sum _ _ (fun _ => dec_gp _ _ _) (dec_gp _ _ _)]; /-> ⊢ ∑ x ∈ range 42, ∑ x_1 ∈ range 42, uc x * uc x_1 * io (gp g x_1 b) (gp g x a) = ∑ x ∈ range 42, uc x * ∑ i ∈ range 42, uc i * io (gp g i b) (gp g x a) -/ sumring
    --> ⊢ UU g a b = ∑ u ∈ range 42, ∑ v ∈ range 42, uc u * uc v * io (gp g u a) (gp g v b)
    rw [← sum_wt _ _ fun u _ v _ => by rw [mul_comm (uc u)]; unfold io gp; congr with x; /-> u : ℕ;  x✝¹ : u < 42;  v : ℕ;  x✝ : v < 42;  x : E3  ⊢ gu g (uA u) (ui u) x * pr g a 3 x * (gu g (uA v) (ui v) x * pr g b 3 x) * omega x = gu g (uA v) (ui v) x * pr g a 3 x * (gu g (uA u) (ui u) x * pr g b 3 x) * omega x -/ ring]
    --> ⊢ UU g a b = ∑ i ∈ range 42, ∑ j ∈ range (i + 1), wt i j * (uc i * uc j * io (gp g i a) (gp g j b))
    refine sc fun u l => sc fun v n => ?_
    --> u : ℕ;  l : u < 42;  v : ℕ;  n : v < u + 1
    --> ⊢ ucc u v * mix4 g (row g a b 0) (row g a b 1) (row g a b 2) (col g u v 0) (col g u v 1) (col g u v 2) = wt u v * (uc u * uc v * io (gp g u a) (gp g v b))
    rw [ucc, mul_assoc (wt _ _), mul_assoc (wt _ _)]; congr 2
    --> ⊢ … = io (gp g u a) (gp g v b)
    refine Eq.trans (M (f := fun d k => T4f (cf g d) (row g a b d) (col g u v d) k) fun d m k => ?_) (io_pr g a 3 b 3 (ge_nn _ _) (ge_nn _ _) _ _).symm
    --> d : ℕ;  m : d < 3;  k : ℕ
    --> ⊢ T4f (cf g d) (row g a b d) (col g u v d) k = BW (cf g d) (idx g a d) (fl 3 d) (idx g b d) (fl 3 d) (ge (uA u % 2) (ui u)) (RR g (uA u) d) (ge (uA v % 2) (ui v)) (RR g (uA v) d) (2 * k)
    obtain ⟨a1, a2⟩ := A d m; obtain ⟨b1, -⟩ := B d m; obtain ⟨u1, u2, u3, u4⟩ := U u l d m; obtain ⟨v1, -, v3, v4⟩ := U v (by omega) d m
    --> a1 : idx g a d < nj (cf g d);  a2 : nj (cf g d) ≤ 110;  b1 : idx g b d < nj (cf g d)
    --> u1 : uid g u d < nu (cf g d);  u2 : nu (cf g d) ≤ 42
    --> u3 : ue (cf g d) (uid g u d) = ge (uA u % 2) (ui u);  u4 : un (cf g d) (uid g u d) = Rn g (uA u) d
    --> v1 : uid g v d < nu (cf g d);  v3 : ue (cf g d) (uid g v d) = ge (uA v % 2) (ui v)
    --> v4 : un (cf g d) (uid g v d) = Rn g (uA v) d
    rw [row, col, T4f, if_pos (by rw [(F_tri _ (by omega) _ (by omega)).1, (F_tri _ (by omega) _ (by omega)).1]; omega), BW_tri _ _ (ue (cf g d)) (fun j => co (un (cf g d) j)) (by omega) (by omega) (by omega) (by omega) (u3 ▸ ge_nn _ _) (v3 ▸ ge_nn _ _), u3, u4, v3, v4, fl3 ⟨d, m⟩]; /-> ⊢ BW (cf g d) (idx g a d) 0 (idx g b d) 0 (ge (uA u % 2) (ui u)) (co (Rn g (uA u) d)) (ge (uA v % 2) (ui v)) (co (Rn g (uA v) d)) (2 * k) = BW (cf g d) (idx g a d) 0 (idx g b d) 0 (ge (uA u % 2) (ui u)) (RR g (uA u) d) (ge (uA v % 2) (ui v)) (RR g (uA v) d) (2 * k) -/ rfl
  have K (a) {h} (d : Dec h) : ∑ s ∈ range 4, kc s * io (pr g a s) h = io (kp g a) h := (io_sum _ _ (dec_pr _ _) d).symm
  have K' (a) {h} (d : Dec h) : ∑ s ∈ range 4, kc s * io h (pr g a s) = io h (kp g a) := by rw [io_comm, ← K a d]; /-> ⊢ ∑ s ∈ range 4, kc s * io h (pr g a s) = ∑ s ∈ range 4, kc s * io (pr g a s) h -/ exact sc fun _ _ => by rw [io_comm]
  simp only [P, Q, R, K' _ (dec_pr _ _ _), K _ (dec_up _ _), K _ (dec_kp _ _)]
  --> ⊢ (wt i j * if i < 388 then io (up g a) (up g b) else if i < 776 then if j < 388 then io (kp g a) (up g b) else io (kp g a) (kp g b) else if j < 388 then io (pr g a 3) (up g b) else if j < 776 then io (pr g a 3) (kp g b) else io (pr g a 3) (pr g b 3)) = wt i j * io (if i < 388 then up g a else if i < 776 then kp g a else pr g a 3) (if j < 388 then up g b else if j < 776 then kp g b else pr g b 3)
  split_ifs <;> first | with_reducible rfl | omega
lemma HH_eq {a b} (l : a < 388) (m : b < 388) : HH g a b = KK g a b - ∫ x, pr g a 3 x * (pr g b 3 x * Uh g x) := by
  simp only [HH, Uh, mul_sum, mul_left_comm _ (hc _ _)]; ilin
  --> ⊢ KK g a b - ∑ A ∈ range 4, ∑ k ∈ range 21, hc A k * ∏ d ∈ range 3, T1 g d (idx g a d) (idx g b d) A k = KK g a b - ∑ x ∈ range 4, ∑ x_1 ∈ range 21, hc x x_1 * ∫ (a_1 : E3), pr g a 3 a_1 * (pr g b 3 a_1 * gu g x x_1 a_1)
  refine congrArg _ (sc fun A _ => sc fun k _ => congrArg _ ?_)
  --> A : ℕ;  x✝¹ : A < 4;  k : ℕ;  x✝ : k < 21
  --> ⊢ ∏ d ∈ range 3, T1 g d (idx g a d) (idx g b d) A k = ∫ (a_1 : E3), pr g a 3 a_1 * (pr g b 3 a_1 * gu g A k a_1)
  simpa [prod_range, T1, F_idx g G a l, F_idx g G b m, gu, mul_assoc] using (i_pr g a 3 b 3 (ge_nn (A%2) k) le_rfl (RR g A) 0 0).symm
lemma Gr_eq {a b} (l : a < 246) (m : b < 246) : Gf (pr g a 3) (pr g b 3) = Gr g a b + ∑ p ∈ range 388, SP g a p * SP g b p := by
  have A {a} (l : a < 246) (d : Fin 3) : idx g a d < 1275 := by have := F_idx g G a (by omega) d d.2; /-> this : idx g a ↑d < nj (cf g ↑d) ∧ nj (cf g ↑d) ≤ 110 -/ omega
  rw [Gf, SS_eq, Gr, sub_add_cancel]; unfold pr
  --> ⊢ (∑ t ∈ range 21, gw t * K3 (gt t) (fun x => ∏ d, fn (cf g ↑d) (idx g a ↑d) (fl 3 ↑d) (x d)) fun x => ∏ d, fn (cf g ↑d) (idx g b ↑d) (fl 3 ↑d) (x d)) + 3e-10 * SS g a b = ∑ t ∈ range 21, gw t * ∏ d ∈ range 3, TG (cf g d) (idx g a d) (idx g b d) t + 3e-10 * SS g a b
  simp only [K3_prod, prod_range, TG, ← i_Two _ _ _ (gt_nn _), rw1_one _ (A l _), rw1_one _ (A m _), fl3]
lemma U_split (x) (r u P : ℝ) : Uf g x * ((r + 1*u) * (r + 1*u)) + 2 * (P * r) ≤ u * (u * Uh g x) + Vt g x * (r*r) + (Ul g x * u + P) * (Ul g x * u + P) * omega x := by
  have a : Ul g x = ∑ A ∈ range 4, ∑ k ∈ range 21, (if k < 15 then gc (A%2) k else 0) * gu g A k x := by
    have z (k) (a : 6 ≤ k) (b : k < 15) : gc 1 k = 0 := by simpa [a] using F_gcH (k-6) (by omega)
    simp [Ul, sum_range_succ, uc, uA, ui, z]; ring
  have b : Uf g x * ((r + 1*u) * (r + 1*u)) ≤ Uh g x * (u*u) + (Vt g x - Wo x) * (r*r) + Ul g x * (2*u*r) := by
    rw [a, Vt, add_sub_cancel_right]; simp only [Uf, Uh, sum_mul, ← sum_add_distrib]
    --> ⊢ ∑ x_1 ∈ range 4, ∑ i ∈ range 21, gc (x_1 % 2) i * gu g x_1 i x * ((r + 1 * u) * (r + 1 * u)) ≤ ∑ x_1 ∈ range 4, ∑ x_2 ∈ range 21, (hc x_1 x_2 * gu g x_1 x_2 x * (u * u) + vc x_1 x_2 * gu g x_1 x_2 x * (r * r) + (if x_2 < 15 then gc (x_1 % 2) x_2 else 0) * gu g x_1 x_2 x * (2 * u * r))
    refine sle fun A _ => sle fun k l => ?_
    --> A : ℕ;  x✝ : A < 4;  k : ℕ;  l : k < 21
    --> ⊢ gc (A % 2) k * gu g A k x * ((r + 1 * u) * (r + 1 * u)) ≤ hc A k * gu g A k x * (u * u) + vc A k * gu g A k x * (r * r) + (if k < 15 then gc (A % 2) k else 0) * gu g A k x * (2 * u * r)
    obtain ⟨p, q⟩ := F_lam (A%2) (by omega) k l
    --> p : 0 < lam (A % 2) k;  q : k < 15 ∨ 0 ≤ gc (A % 2) k
    unfold hc vc; split_ifs with h
    --> h : k < 15
    --> ⊢ … ≤ gc (A % 2) k * 1 * gu g A k x * (u * u) + gc (A % 2) k * 1 * gu g A k x * (r * r) + gc (A % 2) k * gu g A k x * (2 * u * r)
    · linarith only []
    --> h : ¬k < 15
    --> ⊢ … ≤ gc (A % 2) k * (1 + lam (A % 2) k) * gu g A k x * (u * u) + gc (A % 2) k * (1 + 1 / lam (A % 2) k) * gu g A k x * (r * r) + 0 * gu g A k x * (2 * u * r)
    have := q.resolve_left h; have : 0 < gu g A k x := exp_pos _
    rw [← sub_nonneg]; /-> ⊢ 0 ≤ … - gc (A % 2) k * gu g A k x * ((r + 1 * u) * (r + 1 * u)) -/ exact le_of_le_of_eq (b := gc (A%2) k * gu g A k x * (lam (A%2) k * u - r)^2 / lam (A%2) k) (by positivity) (by field_simp; /-> ⊢ gc (A % 2) k * (lam (A % 2) k * u - r) ^ 2 = gc (A % 2) k * (lam (A % 2) k * u ^ 2 * (1 + lam (A % 2) k) + r ^ 2 * (lam (A % 2) k + 1)) + lam (A % 2) k * u * r * 0 * 2 - gc (A % 2) k * lam (A % 2) k * (r + u) ^ 2 -/ ring)
  have c (y : ℝ) : 2*y*r ≤ Wo x * (r*r) + y*y*omega x := by
    have := omega_pos x; unfold Wo; field_simp; /-> this : 0 < omega x  ⊢ 2 * y * r * omega x ≤ r ^ 2 + y ^ 2 * omega x ^ 2 -/ linarith only [sq_nonneg (r - y*omega x)]
  linarith only [b, c (Ul g x * u + P)]
lemma one_num (v : ℕ → ℝ) : ∑ p ∈ range 246, ∑ q ∈ range 246, ht g p q * (Lv v (Ta g) p * Lv v (Ta g) q) + (∑ a ∈ range 246, ∑ b ∈ range 246, Lv v (Te g) a * Lv v (Te g) b * Gr g a b) / th2 g + ∑ a ∈ range 1022, ∑ b ∈ range (a+1), Lv v (Tm g) a * Lv v (Tm g) b * Om g a b ≤
    ∑ a ∈ range 388, ∑ b ∈ range 388, (∑ i ∈ range 388, v i * Cp g i a) * (∑ i ∈ range 388, v i * Cp g i b) * HH g a b + 2 * ∑ p ∈ range 246, v (388+p) * (Lv v (EE g) (388+p) + Lv v (EE g) (634+p)) := by
  have a := F_one g G v
  have b (a n) : ∑ b ∈ range n, Lv v (Tm g) a * Lv v (Tm g) b * Om g a b = Lv v (Tm g) a * ∑ j ∈ range 634, v j * ∑ b ∈ range n, Om g a b * Tm g j b := by unfold Lv; /-> ⊢ ∑ b ∈ range n, ((∑ j ∈ range 634, v j * Tm g j a) * ∑ j ∈ range 634, v j * Tm g j b) * Om g a b = (∑ j ∈ range 634, v j * Tm g j a) * … -/ sumring
  have c : ∑ i ∈ range 634, ∑ j ∈ range 634, v i * Q1 g i j * v j = _ := sum_range_add _ 388 246
  --> c : ∑ i ∈ range 634, ∑ j ∈ range 634, v i * Q1 g i j * v j = ∑ x ∈ range 388, ∑ j ∈ range 634, v x * Q1 g x j * v j + ∑ x ∈ range 246, ∑ j ∈ range 634, v (388 + x) * Q1 g (388 + x) j * v j
  have d : ∑ i ∈ range 388, ∑ j ∈ range 634, v i * Q1 g i j * v j = ∑ i ∈ range 388, ∑ j ∈ range 388, v i * (∑ a ∈ range 388, Cp g i a * HT g j a) * v j := sc fun i l => by
    --> i : ℕ;  l : i < 388
    --> ⊢ ∑ j ∈ range 634, v i * Q1 g i j * v j = ∑ j ∈ range 388, (v i * ∑ a ∈ range 388, Cp g i a * HT g j a) * v j
    rw [← sum_cut (m := 388) (by omega) fun j _ h => by simp [Q1, l, h.not_gt]]; /-> ⊢ ∑ i_1 ∈ range 388, v i * Q1 g i i_1 * v i_1 = … -/ exact sc fun j h => by simp [Q1, l, h]
  have e (p j) : Q1 g (388+p) j = 2 * (EE g j (388+p) + EE g j (634+p)) := by simp [Q1, ← add_assoc]
  simp only [d, e] at c; simp only [b, ← OT.eq_1]; clear d
  --> c : … = ∑ i ∈ range 388, ∑ j ∈ range 388, (v i * ∑ a ∈ range 388, Cp g i a * HT g j a) * v j + ∑ x ∈ range 246, ∑ x_1 ∈ range 634, v (388 + x) * (2 * (EE g x_1 (388 + x) + EE g x_1 (634 + x))) * v x_1
  --> ⊢ … + ∑ x ∈ range 1022, Lv v (Tm g) x * ∑ x_1 ∈ range 634, v x_1 * OT g x_1 x ≤ …
  revert a c; simp only [Lv, HT, GT, AT]; sumlin
lemma one_body {f} (F : D1 f) : ∑ p ∈ range 246, ∑ q ∈ range 246, ht g p q * (ip (ph g p) f * ip (ph g q) f) + ∫ x, Uf g x * (f x * f x) ≤ Kf f f := by
  obtain ⟨r, c, R, rfl⟩ := galerkin G F
  --> r : E3 → ℝ;  c : ℕ → ℝ;  R : Perp g r;  F : D1 fun x => r x + 1 * ∑ i ∈ range 388, c i * bp g i x
  --> ⊢ (long)
  obtain ⟨v, v1, v2⟩ : ∃ v : ℕ → ℝ, (∀ x, ∑ i ∈ range 388, c i * bp g i x = ∑ i ∈ range 388, v i * bp g i x) ∧ ∀ p, v (388+p) = ip (ph g p) r :=
    ⟨fun i => if i < 388 then c i else ip (ph g (i-388)) r, fun x => sc fun i h => by simp [h], by simp⟩
  simp only [v1]; clear v1 F c
  --> ⊢ ∑ x ∈ range 246, ∑ x_1 ∈ range 246, ht g x x_1 * ((ip (ph g x) fun x => r x + 1 * ∑ i ∈ range 388, v i * bp g i x) * ip (ph g x_1) fun x => r x + 1 * ∑ i ∈ range 388, v i * bp g i x) + ∫ (x : E3), Uf g x * ((r x + 1 * ∑ i ∈ range 388, v i * bp g i x) * (r x + 1 * ∑ i ∈ range 388, v i * bp g i x)) ≤ Kf (fun x => r x + 1 * ∑ i ∈ range 388, v i * bp g i x) fun x => r x + 1 * ∑ i ∈ range 388, v i * bp g i x
  have U := Reg.sum 388 v (reg_bp g); have d := R.1.1; have t := (F_th2 g G).1
  --> U : Reg (fun x => ∑ i ∈ range 388, v i * bp g i x) fun x => ∑ i ∈ range 388, v i * kb g i x
  --> d : Dec r;  t : 0 < th2 g
  rw [Kf_add R.1 U, R.2]
  --> ⊢ … ≤ Kf r r + 2 * 0 + ip (fun x => ∑ i ∈ range 388, v i * kb g i x) fun x => ∑ i ∈ range 388, v i * bp g i x
  have a (p) (l : p < 246) : ip (ph g p) (fun x => r x + 1 * ∑ i ∈ range 388, v i * bp g i x) = Lv v (Ta g) p := by
    rw [Lv, sum_range_add _ 388 246, sc (n := 388) fun i h => by rw [Ta, if_pos h]]
    --> ⊢ … = ∑ i ∈ range 388, v i * ∑ a ∈ range 388, Cp g i a * SC g a p + ∑ x ∈ range 246, v (388 + x) * Ta g (388 + x) p
    unfold bp; iplin; /-> ⊢ ip (ph g p) r + 1 * ∑ x ∈ range 388, v x * ∑ x_1 ∈ range 388, Cp g x x_1 * ip (ph g p) (pr g x_1 3) = … -/ simp [Ta, dl, l, v2, SC_eq, add_comm (ip _ _)]
  rw [sc fun p l => sc fun q m => by rw [a p l, a q m]]
  --> ⊢ ∑ i ∈ range 246, ∑ i_1 ∈ range 246, ht g i i_1 * (Lv v (Ta g) i * Lv v (Ta g) i_1) + … ≤ …
  have b := one_num G v
  obtain ⟨c, hc⟩ : ∃ c : ℕ → ℝ, ∀ a, ∑ i ∈ range 388, v i * Cp g i a = c a := ⟨_, fun _ => rfl⟩
  have e (h : ℕ → ℝ) : ∑ i ∈ range 388, v i * ∑ a ∈ range 388, Cp g i a * h a = ∑ a ∈ range 388, c a * h a := by simp only [← hc]; /-> ⊢ … = ∑ x ∈ range 388, (∑ i ∈ range 388, v i * Cp g i x) * h x -/ sumring
  simp only [hc, v2] at b; simp only [bp, kb, e]
  --> b : ∑ p ∈ range 246, ∑ q ∈ range 246, ht g p q * (Lv v (Ta g) p * Lv v (Ta g) q) + (∑ a ∈ range 246, ∑ b ∈ range 246, Lv v (Te g) a * Lv v (Te g) b * Gr g a b) / th2 g + ∑ a ∈ range 1022, ∑ b ∈ range (a + 1), Lv v (Tm g) a * Lv v (Tm g) b * Om g a b ≤ ∑ x ∈ range 388, ∑ x_1 ∈ range 388, c x * c x_1 * HH g x x_1 + 2 * ∑ x ∈ range 246, ip (ph g x) r * (Lv v (EE g) (388 + x) + Lv v (EE g) (634 + x))
  --> ⊢ … + ∫ (x : E3), Uf g x * ((r x + 1 * ∑ a ∈ range 388, c a * pr g a 3 x) * (r x + 1 * ∑ a ∈ range 388, c a * pr g a 3 x)) ≤ Kf r r + 2 * 0 + ip (fun x => ∑ a ∈ range 388, c a * kp g a x) fun x => ∑ a ∈ range 388, c a * pr g a 3 x
  have P (x) : Ul g x * (∑ a ∈ range 388, c a * pr g a 3 x) + (∑ i ∈ range 388, Lv v (EE g) i * kb g i x + ∑ p ∈ range 246, Lv v (EE g) (388+p) * ph g p x) = ∑ i ∈ range 1022, Lv v (Tm g) i * Phi g i x := by
    rw [sum3, add_assoc]; refine congrArg₂ _ ?_ (congrArg₂ _ ?_ ?_)
    --> ⊢ Ul g x * ∑ a ∈ range 388, c a * pr g a 3 x = ∑ i ∈ range 388, Lv v (Tm g) i * Phi g i x
    · rw [mul_sum]; refine sc fun a l => ?_
      --> a : ℕ;  l : a < 388  ⊢ Ul g x * (c a * pr g a 3 x) = Lv v (Tm g) a * Phi g a x
      simp only [Lv, Tm, Phi, l, if_true, Nat.mod_eq_of_lt l, sum_range_add _ 388 246]
      --> ⊢ Ul g x * (c a * pr g a 3 x) = (∑ x ∈ range 388, v x * Tc g x a + ∑ x ∈ range 246, v (388 + x) * Tc g (388 + x) a) * up g a x
      rw [sc (n := 388) fun i h => by rw [Tc, if_pos h]]; simp only [hc, Tc, nlt, if_false, Ul, up, gp]; /-> ⊢ (∑ u ∈ range 42, uc u * gu g (uA u) (ui u) x) * (c a * pr g a 3 x) = (c a + ∑ x ∈ range 246, v (388 + x) * 0) * ∑ u ∈ range 42, uc u * (gu g (uA u) (ui u) x * pr g a 3 x) -/ sumring
    --> ⊢ ∑ i ∈ range 388, Lv v (EE g) i * kb g i x = ∑ i ∈ range 388, Lv v (Tm g) (388 + i) * Phi g (388 + i) x
    · trans ∑ a ∈ range 388, (∑ j ∈ range 634, v j * ∑ p ∈ range 388, EE g j p * Cp g p a) * kp g a x
      --> ⊢ … = ∑ a ∈ range 388, (∑ j ∈ range 634, v j * ∑ p ∈ range 388, EE g j p * Cp g p a) * kp g a x
      · unfold Lv kb; /-> ⊢ ∑ i ∈ range 388, (∑ j ∈ range 634, v j * EE g j i) * ∑ a ∈ range 388, Cp g i a * kp g a x = … -/ sumring
      --> ⊢ ∑ a ∈ range 388, (∑ j ∈ range 634, v j * ∑ p ∈ range 388, EE g j p * Cp g p a) * kp g a x = …
      exact sc fun a l => by simp [Lv, Tm, Phi, show 388+a < 776 by omega, Nat.mod_eq_of_lt l]
    --> ⊢ ∑ p ∈ range 246, Lv v (EE g) (388 + p) * ph g p x = ∑ i ∈ range 246, Lv v (Tm g) (776 + i) * Phi g (776 + i) x
    · trans ∑ a ∈ range 246, (∑ j ∈ range 634, v j * ∑ p ∈ range 246, EE g j (388+p) * CC g p a) * pr g a 3 x
      --> ⊢ … = ∑ a ∈ range 246, (∑ j ∈ range 634, v j * ∑ p ∈ range 246, EE g j (388 + p) * CC g p a) * pr g a 3 x
      · unfold Lv ph; /-> ⊢ ∑ p ∈ range 246, (∑ j ∈ range 634, v j * EE g j (388 + p)) * ∑ b ∈ range 246, CC g p b * pr g b 3 x = … -/ sumring
      --> ⊢ ∑ a ∈ range 246, (∑ j ∈ range 634, v j * ∑ p ∈ range 246, EE g j (388 + p) * CC g p a) * pr g a 3 x = …
      exact sc fun a l => by simp only [Lv, Tm, Phi, show ¬ 776+a < 388 by omega, show (776+a)%388 = a by omega, nlt, if_false]
  have I := i_mono fun x => U_split G x (r x) (∑ a ∈ range 388, c a * pr g a 3 x) (∑ i ∈ range 388, Lv v (EE g) i * kb g i x + ∑ p ∈ range 246, Lv v (EE g) (388+p) * ph g p x)
  have D := dec_Phi g
  --> D : ∀ (i : ℕ), Dec (Phi g i)
  have B (n) (c : ℕ → ℝ) (f : ℕ → E3 → ℝ) (w) (a : ∀ i, Dec (f i)) (b : Tame w) : ∫ x, (∑ i ∈ range n, c i * f i x) * ((∑ i ∈ range n, c i * f i x) * w x) = ∑ i ∈ range n, ∑ j ∈ range n, c i * c j * ∫ x, f i x * (f j x * w x) := by
    rw [← i_bil _ _ _ _ _ _ fun i _ j _ => Dec.int (by fun_prop)]; congr with x; /-> x : E3  ⊢ … = (∑ i ∈ range n, c i * f i x) * ∑ j ∈ range n, c j * (f j x * w x) -/ sumring
  simp only [P, mul_assoc _ _ (omega _)] at I; ilin at I
  rw [B _ _ _ _ D tame_omega, B _ _ _ _ (dec_pr g · 3) (tame_Uh g), ← ip.eq_1 _ r, ip_add (by fun_prop) (by fun_prop) d, R.2] at I
  have O : ∑ a ∈ range 1022, ∑ b ∈ range (a+1), Lv v (Tm g) a * Lv v (Tm g) b * Om g a b = ∑ a ∈ range 1022, ∑ b ∈ range 1022, Lv v (Tm g) a * Lv v (Tm g) b * io (Phi g a) (Phi g b) := by
    rw [← sum_wt _ _ fun _ _ _ _ => by rw [io_comm]; ring]; /-> ⊢ … = ∑ i ∈ range 1022, ∑ j ∈ range (i + 1), wt i j * (Lv v (Tm g) i * Lv v (Tm g) j * io (Phi g i) (Phi g j)) -/ exact sc fun _ _ => sc fun _ l => by rw [Om_eq G l]; /-> x✝¹ : x✝² < 1022;  l : x✝ < x✝² + 1  ⊢ Lv v (Tm g) x✝² * Lv v (Tm g) x✝ * (wt x✝² x✝ * io (Phi g x✝²) (Phi g x✝)) = wt x✝² x✝ * (Lv v (Tm g) x✝² * Lv v (Tm g) x✝ * io (Phi g x✝²) (Phi g x✝)) -/ ring
  have H := sc fun a l => sc fun b m => congrArg (c a * c b * ·) (HH_eq G l m)
  --> H : ∑ i ∈ range 388, ∑ i_1 ∈ range 388, c i * c i_1 * HH g i i_1 = ∑ i ∈ range 388, ∑ i_1 ∈ range 388, c i * c i_1 * (KK g i i_1 - ∫ (x : E3), pr g i 3 x * (pr g i_1 3 x * Uh g x))
  obtain ⟨w, hw⟩ : ∃ w : ℕ → ℝ, ∀ a, Lv v (Te g) a = th2 g * w a := ⟨_, fun i => (mul_div_cancel₀ _ t.ne').symm⟩
  have K := mul_le_mul_of_nonneg_left (dual G R 246 w fun a => (dec_pr g a 3).pc) t.le
  --> K : th2 g * (2 * ∑ i ∈ range 246, w i * ip (pr g i 3) r) ≤ th2 g * (Kf r r + ∑ i ∈ range 246, ∑ j ∈ range 246, w i * w j * Gf (pr g i 3) (pr g j 3) - ∑ p ∈ range 388, (∑ i ∈ range 246, w i * ip (pr g i 3) (bp g p)) ^ 2)
  have J := sc fun a l => sc fun b m => congrArg (w a * w b * ·) (Gr_eq G l m)
  --> J : ∑ i ∈ range 246, ∑ i_1 ∈ range 246, w i * w i_1 * Gf (pr g i 3) (pr g i_1 3) = ∑ i ∈ range 246, ∑ i_1 ∈ range 246, w i * w i_1 * (Gr g i i_1 + ∑ p ∈ range 388, SP g i p * SP g i_1 p)
  have S (a p) : ip (pr g a 3) (bp g p) = SP g a p := by unfold bp; iplin; /-> ⊢ ∑ x ∈ range 388, Cp g p x * ip (pr g a 3) (pr g x 3) = SP g a p -/ simp only [SS_eq, SP]
  have Z : ∑ a ∈ range 246, Lv v (Te g) a * ip (pr g a 3) r = ∑ p ∈ range 246, ip (ph g p) r * Lv v (EE g) (634+p) := by simp only [Lv, Te, ip_ph _ _ d]; /-> ⊢ ∑ a ∈ range 246, (∑ j ∈ range 634, v j * ∑ p ∈ range 246, EE g j (634 + p) * CC g p a) * ip (pr g a 3) r = ∑ p ∈ range 246, (∑ b ∈ range 246, CC g p b * ip (pr g b 3) r) * ∑ j ∈ range 634, v j * EE g j (634 + p) -/ sumring
  have C := coer G R
  --> C : ∫ (x : E3), Vt g x * (r x * r x) ≤ (1 - th2 g) * Kf r r
  simp only [J, S] at K; simp only [O, H, hw, io, mul_assoc _ _ (omega _)] at b Z
  --> K : … ≤ th2 g * (Kf r r + ∑ i ∈ range 246, ∑ i_1 ∈ range 246, w i * w i_1 * (Gr g i i_1 + ∑ p ∈ range 388, SP g i p * SP g i_1 p) - ∑ x ∈ range 388, (∑ x_1 ∈ range 246, w x_1 * SP g x_1 x) ^ 2)
  --> b : … + (∑ x ∈ range 246, ∑ x_1 ∈ range 246, th2 g * w x * (th2 g * w x_1) * Gr g x x_1) / th2 g + ∑ x ∈ range 1022, ∑ x_1 ∈ range 1022, Lv v (Tm g) x * Lv v (Tm g) x_1 * ∫ (x_2 : E3), Phi g x x_2 * (Phi g x_1 x_2 * omega x_2) ≤ ∑ i ∈ range 388, ∑ i_1 ∈ range 388, c i * c i_1 * (KK g i i_1 - ∫ (x : E3), pr g i 3 x * (pr g i_1 3 x * Uh g x)) + …
  --> Z : ∑ x ∈ range 246, th2 g * w x * ip (pr g x 3) r = ∑ p ∈ range 246, ip (ph g p) r * Lv v (EE g) (634 + p)
  have X : (∑ a ∈ range 246, ∑ b ∈ range 246, th2 g * w a * (th2 g * w b) * Gr g a b) / th2 g = ∑ a ∈ range 246, ∑ b ∈ range 246, th2 g * w a * w b * Gr g a b := by rw [div_eq_iff t.ne']; /-> ⊢ ∑ a ∈ range 246, … = (∑ a ∈ range 246, …) * th2 g -/ sumring
  rw [X] at b
  --> b : … + ∑ a ∈ range 246, ∑ b ∈ range 246, th2 g * w a * w b * Gr g a b + … ≤ …
  clear O H J X; revert b I K Z; iplin; simp only [KK_eq]; sumlin
end

end
section
/-! ## A finite-rank operator below the short-range repulsion -/

def mm (z : E3 × E3) := GS 4 (ds z.1 z.2)
lemma tame_GS {V : Type} [Wt V] [TopologicalSpace V] (r) {a b : V → E3} (p : Continuous a) (q : Continuous b) : Tame fun x => GS r (ds (a x) (b x)) :=
  Tame.sum _ fun i => (tame_const _).mul (tame_exp (ge_nn _ _) (by unfold ds; fun_prop) fun _ => ds_nn _ _)
@[fun_prop] lemma tame_mm : Tame mm := tame_GS 4 continuous_fst continuous_snd
def mi (z) := 1 / mm z
@[fun_prop] lemma tame_mi [HF] : Tame mi := tame_mm.inv (fun _ => radM (ds_nn _ _)) (by norm_num)
def IM (F H : E3 × E3 → ℝ) := ∫ z, F z * (H z * mm z)
lemma IM_sum (n) (c : ℕ → ℝ) {F} {H : ℕ → E3 × E3 → ℝ} (a : Dec F) (b : ∀ i, Dec (H i)) : IM F (fun z => ∑ i ∈ range n, c i * H i z) = ∑ i ∈ range n, c i * IM F (H i) := by
  simp only [IM, sum_mul, mul_sum, mul_assoc, mul_left_comm _ (c _)]; /-> ⊢ ∫ (z : E3 × E3), ∑ x ∈ range n, c x * (F z * (H x z * mm z)) = ∑ i ∈ range n, c i * ∫ (z : E3 × E3), F z * (H i z * mm z) -/ ilin
lemma IM_comm (F H) : IM F H = IM H F := by unfold IM; congr with z; /-> z : E3 × E3  ⊢ F z * (H z * mm z) = H z * (F z * mm z) -/ ring
def ee (g a b : ℕ) (z : E3 × E3) := pr g a 3 z.1 * pr g b 3 z.2
@[fun_prop] lemma dec_ee (g a b) : Dec (ee g a b) := (dec_pr _ _ _).tensor (dec_pr _ _ _)
def ro (x : E3) : E3 := fun d => if d.1 = 2 then x d else -x d
@[simp] lemma ro_ro (x) : ro (ro x) = x := by funext d; unfold ro; /-> d : Fin 3  ⊢ (if ↑d = 2 then if ↑d = 2 then x d else -x d else -if ↑d = 2 then x d else -x d) = x d -/ split_ifs <;> simp
@[fun_prop] lemma c_ro : Continuous ro := continuous_pi fun d => by unfold ro; /-> ⊢ Continuous fun a => if ↑d = 2 then a d else -a d -/ split_ifs <;> fun_prop
lemma w_ro (x) : Wt.w (ro x) = Wt.w x := by simp [Wt.w, ro, apply_ite abs]
lemma ds_ro (x y) : ds (ro x) (ro y) = ds x y := sum_congr rfl fun _ _ => by unfold ro; /-> ⊢ ((if ↑x✝¹ = 2 then x x✝¹ else -x x✝¹) - if ↑x✝¹ = 2 then y x✝¹ else -y x✝¹) ^ 2 = (x x✝¹ - y x✝¹) ^ 2 -/ split_ifs <;> ring
lemma m_ro : MeasurePreserving ro := volume_preserving_pi (f := fun (d : Fin 3) (x : ℝ) => if d.1 = 2 then x else -x) fun d => by
  --> ⊢ MeasurePreserving (fun x => if ↑d = 2 then x else -x) volume volume
  split_ifs; /-> h✝ : ↑d = 2  ⊢ MeasurePreserving (fun x => x) volume volume -/ exacts [.id _, Measure.measurePreserving_neg _]
def rj (j : ℕ) := if j = 0 then id else ro
def act (h : ℕ) (z : E3 × E3) := if h%2 = 0 then (rj (h/2) z.1, rj (h/2) z.2) else (rj (h/2) z.2, rj (h/2) z.1)
lemma m_act (h) : MeasurePreserving (act h) := by
  have a : MeasurePreserving (rj (h/2)) := by unfold rj; split_ifs; /-> h✝ : h / 2 = 0  ⊢ MeasurePreserving id volume volume -/ exacts [.id _, m_ro]
  unfold act; split_ifs; /-> h✝ : h % 2 = 0  ⊢ MeasurePreserving (fun z => (rj (h / 2) z.1, rj (h / 2) z.2)) volume volume -/ exacts [a.prod a, (a.prod a).comp Measure.measurePreserving_swap]
lemma dec_act {F : E3 × E3 → ℝ} (d : Dec F) (h) : Dec fun z => F (act h z) := by
  have e (z : E3 × E3) : Wt.w z = Wt.w z.1 + Wt.w z.2 := rfl
  refine d.comp _ ?_ fun z => ?_ <;> unfold act rj <;> split_ifs <;> first | fun_prop | simp [e, w_ro, add_comm]
def chi (k h : ℕ) := pm (k*h + k/2*(h/2))
def Pj (k : ℕ) (F : E3 × E3 → ℝ) (z) := ∑ h ∈ range 4, chi k h * F (act h z)
@[fun_prop] lemma dec_Pj (k) {F} (d : Dec F) : Dec (Pj k F) := Dec.sum _ fun h => (dec_act d h).mul' (tame_const _)
lemma orth (F : ℕ → E3 × E3 → ℝ) (d : ∀ k, Dec (F k)) : IM (fun z => ∑ k ∈ range 4, Pj k (F k) z) (fun z => ∑ k ∈ range 4, Pj k (F k) z) = ∑ k ∈ range 4, 4 * IM (F k) (Pj k (F k)) := by
  have A (H : E3 × E3 → ℝ) (d : Dec H) : ∫ z, H z = (∫ z, ∑ h ∈ range 4, H (act h z)) / 4 := by
    have e (h) : ∫ z, H (act h z) = ∫ z, H z := by rw [← integral_map (m_act h).aemeasurable d.1.aestronglyMeasurable, (m_act h).map_eq]
    simp [i_sum _ (dec_act d), e]
  have M (h z) : mm (act h z) = mm z := by unfold mm act rj; /-> ⊢ GS 4 (ds (if h % 2 = 0 then ((if h / 2 = 0 then id else ro) z.1, (if h / 2 = 0 then id else ro) z.2) else ((if h / 2 = 0 then id else ro) z.2, (if h / 2 = 0 then id else ro) z.1)).1 (if h % 2 = 0 then ((if h / 2 = 0 then id else ro) z.1, (if h / 2 = 0 then id else ro) z.2) else ((if h / 2 = 0 then id else ro) z.2, (if h / 2 = 0 then id else ro) z.1)).2) = GS 4 (ds z.1 z.2) -/ split_ifs <;> simp [ds_ro, ds_comm]
  have p (k) := dec_Pj k (d k)
  --> p : ∀ (k : ℕ), Dec (Pj k (F k))
  trans ∫ z, ∑ k ∈ range 4, 4 * (F k z * (Pj k (F k) z * mm z))
  --> ⊢ … = ∫ (z : E3 × E3), ∑ k ∈ range 4, 4 * (F k z * (Pj k (F k) z * mm z))
  · refine (A _ (by fun_prop)).trans (Eq.trans ?_ (A _ (by fun_prop)).symm)
    --> ⊢ (∫ (z : E3 × E3), ∑ h ∈ range 4, … (act h z) * ((fun z => ∑ k ∈ range 4, Pj k (F k) z) (act h z) * mm (act h z))) / 4 = (∫ (z : E3 × E3), ∑ h ∈ range 4, ∑ k ∈ range 4, 4 * (F k (act h z) * (Pj k (F k) (act h z) * mm (act h z)))) / 4
    congr with z; simp only [M]; simp [Pj, sum_range_succ, chi, pm, act, rj]; /-> z : E3 × E3  ⊢ (long) -/ ring
  --> ⊢ ∫ (z : E3 × E3), ∑ k ∈ range 4, 4 * (F k z * (Pj k (F k) z * mm z)) = ∑ k ∈ range 4, 4 * IM (F k) (Pj k (F k))
  ilin; /-> ⊢ ∑ x ∈ range 4, 4 * ∫ (a : E3 × E3), F x a * (Pj x (F x) a * mm a) = ∑ k ∈ range 4, 4 * IM (F k) (Pj k (F k)) -/ rfl
def eP (g P : ℕ) := ee g (2 * pa P) (pb P)
@[fun_prop] lemma dec_eP (g P) : Dec (eP g P) := dec_ee _ _ _
def Mv (a : ℕ) := (268435456 * sv (top a) + sv (bot a)) / 137438953472
lemma Mv_ap {a x} (h : Ap a (x / 65536) 36) : |Mv a - 4 * x| ≤ 0.0000000001 := by
  have l := h.1
  --> l : a ≤ 4611686018427387904
  have p : min (top a) 268435456 * 17179869184 + 64 * min (bot a) 268435456 + a % 64 = 8589934592 + a := by unfold top bot; /-> ⊢ min ((8589934592 + a) / 17179869184) 268435456 * 17179869184 + 64 * min ((8589934592 + a) / 64 % 268435456) 268435456 + a % 64 = 8589934592 + a -/ omega
  have q := Nat.mod_lt a (show 0 < 64 by omega); have r := h.2.2
  --> q : a % 64 < 64;  r : |vl a - x / 65536| ≤ 36 / 2305843009213693952
  unfold Mv sv; generalize a % 64 = e at *; generalize min (top a) _ = t at *; generalize min (bot a) _ = b at *
  --> e : ℕ;  q : e < 64;  t b : ℕ;  p : t * 17179869184 + 64 * b + e = 8589934592 + a
  --> ⊢ |(268435456 * (↑t - 134217728) + (↑b - 134217728)) / 137438953472 - 4 * x| ≤ 1e-10
  rify at p q; rw [abs_le] at r ⊢; unfold vl at r; /-> r : -(36 / 2305843009213693952) ≤ ↑a / 2305843009213693952 - 1 - x / 65536 ∧ ↑a / 2305843009213693952 - 1 - x / 65536 ≤ 36 / 2305843009213693952;  p : ↑t * 17179869184 + 64 * ↑b + ↑e = 8589934592 + ↑a;  q : ↑e < 64  ⊢ -1e-10 ≤ … ∧ (268435456 * (↑t - 134217728) + (↑b - 134217728)) / 137438953472 - 4 * x ≤ 1e-10 -/ constructor <;> linarith [r.1, r.2, e.cast_nonneg (α := ℝ)]
def Bm (n P Q : ℕ) := Wb (Q/250) (P/250) * Mv (Mk n (tri (Q/250) (P/250)) (P%250) (Q%250))
def Bf (n : ℕ) (x y : ℕ → ℝ) := ∑ P ∈ range 5000, x P * (∑ Q ∈ range 5000, Bm n P Q * y Q + 0.000001 * y P)
def cK (k q r : ℕ) := dl (blk (k%2) (tri q r)) k * sn (k%2) q r
def Tj (g j w I a b : ℕ) := ∑ P ∈ range 5000, xv g w I P * SJ g j (2 * pa P) a * SJ g j (pb P) b
def Th (g h w I a b : ℕ) := pm (h/2*a) * pm (h/2*b) * if h%2 = 0 then Tj g (h/2) w I a b else Tj g (h/2) w I b a
def Hg (g w I a b : ℕ) := 1360087087465889792 + ∑ c ∈ range 105, fm (Sq g a (2*c)) (H1 g w I b c) / 256
def GX (g a b q r : ℕ) := ∑ k ∈ range 4, cK k q r * ∑ h ∈ range 4, chi k h * Th g h (k%2) (tri q r) a b
section
variable [HF] {g : ℕ} (G : g < 4)
include G
lemma pr_ro {a} (l : a < 210) (x) : pr g a 3 (ro x) = pm (sg g a) * pr g (mate a) 3 x := by
  have e (a c x) : gs a c (-x) = gs a (-c) x := by unfold gs; /-> ⊢ rexp (-a * (-x - c) ^ 2) = rexp (-a * (x - -c) ^ 2) -/ ring_nf
  have f (x c : ℝ) (n : ℕ) : (-x-c)^n = (-1)^n * (x+c)^n := by rw [← mul_pow]; congr 1; /-> ⊢ -x - c = -1 * (x + c) -/ ring
  simp [pr, Fin.prod_univ_three, fn0, fl, ex, F_mate g G a l, ro, e, f, pm_eq, sg, pow_add]; ring
lemma eri_ap {a b c d} (A : a < 210) (B : b < 210) (C : c < 210) (D : d < 210) : Ap (eri g a b c d) (IM (ee g a b) (ee g c d) / 16384) 32 := by
  have R {a c} (A : a < 210) (C : c < 210) (k) (l : k < 3) : row g a c k < tri (na (cf g k)) 0 ∧ row g a c k < 1275 := by
    have p := F_ida g G a A k l; have q := F_ida g G c C k l
    --> p : idx g a k < na (cf g k) ∧ na (cf g k) ≤ 50;  q : idx g c k < na (cf g k) ∧ na (cf g k) ≤ 50
    exact ⟨tri_lt p.1 q.1, tri_lt (n := 50) (by omega) (by omega)⟩
  have S {a c} (A : a < 210) (C : c < 210) (x : E3) : ∏ k : Fin 3, rw1 (cf g k) (row g a c k) (x k) = pr g a 3 x * pr g c 3 x := by
    simp only [pr, ← prod_mul_distrib, fl3]; refine prod_congr rfl fun k _ => ?_
    --> k : Fin 3;  x✝ : k ∈ univ
    --> ⊢ rw1 (cf g ↑k) (row g a c ↑k) (x k) = fn (cf g ↑k) (idx g a ↑k) 0 (x k) * fn (cf g ↑k) (idx g c ↑k) 0 (x k)
    have p := F_ida g G a A k k.2; have q := F_ida g G c C k k.2
    --> p : idx g a ↑k < na (cf g ↑k) ∧ na (cf g ↑k) ≤ 50;  q : idx g c ↑k < na (cf g ↑k) ∧ na (cf g ↑k) ≤ 50
    rw [rw1_two _ (R A C k k.2).2]; /-> ⊢ fn (cf g ↑k) (tr1 (row g a c ↑k)) 0 (x k) * fn (cf g ↑k) (tr2 (row g a c ↑k)) 0 (x k) = … -/ exact tri_sym (fun i j => fn (cf g k) i 0 (x k) * fn (cf g k) j 0 (x k)) (fun _ _ => mul_comm _ _) (by omega) (by omega)
  have E (t) (m : t < 15) (k) (l : k < 3) : Ap (ET (cf g k) (tri (row g a c k) (row g b d k)) t) (KI (ge 4 t) (rw1 (cf g k) (row g a c k)) (rw1 (cf g k) (row g b d k))) 1 := by
    have p := R A C k l; have q := R B D k l
    --> p : row g a c k < tri (na (cf g k)) 0 ∧ row g a c k < 1275
    --> q : row g b d k < tri (na (cf g k)) 0 ∧ row g b d k < 1275
    have h := (F_ET (cf g k) (by unfold cf; split_ifs <;> omega) _ (tri_lt p.2 q.2) t m).1
    --> h : ET (cf g k) (tri (row g a c k) (row g b d k)) t ≤ 4611686018427387904
    rw [ET, if_pos (by rw [(F_tri _ (by omega) _ (by omega)).1]; omega)] at h ⊢
    --> h : qz (Two (cf g k) (tr1 (tri (row g a c k) (row g b d k))) (tr2 (tri (row g a c k) (row g b d k))) (ge 4 t)) ≤ 4611686018427387904
    --> ⊢ Ap (qz (Two (cf g k) (tr1 (tri (row g a c k) (row g b d k))) (tr2 (tri (row g a c k) (row g b d k))) (ge 4 t))) … 1
    refine (ap_qz h).to ?_ le_rfl
    --> ⊢ Two (cf g k) … … (ge 4 t) = KI (ge 4 t) (rw1 (cf g k) (row g a c k)) (rw1 (cf g k) (row g b d k))
    rw [← i_Two _ _ _ (ge_nn _ _)]; /-> ⊢ KI (ge 4 t) (rw1 (cf g k) …) (rw1 (cf g k) …) = … -/ exact tri_sym (fun i j => KI (ge 4 t) (rw1 (cf g k) i) (rw1 (cf g k) j)) (fun _ _ => KI_comm _ _ _) (by omega) (by omega)
  refine (ap_mean 16 144115188075855872 (by omega) (by norm_num) (fun t (m : t < 15) => ((ap_qz (F_ET 0 (by omega) 0 (by omega) t m).2).mul (E t m 0 (by omega))).mul ((E t m 1 (by omega)).mul (E t m 2 (by omega)))) (by norm_num)).to ?_ (by norm_num)
  --> ⊢ (∑ i ∈ range 15, gc 4 i / 1024 * KI (ge 4 i) (rw1 (cf g 0) (row g a c 0)) (rw1 (cf g 0) (row g b d 0)) * (KI (ge 4 i) (rw1 (cf g 1) (row g a c 1)) (rw1 (cf g 1) (row g b d 1)) * KI (ge 4 i) (rw1 (cf g 2) (row g a c 2)) (rw1 (cf g 2) (row g b d 2)))) / ↑16 = IM (ee g a b) (ee g c d) / 16384
  have : IM (ee g a b) (ee g c d) = ∑ t ∈ range 21, gc 4 t * K3 (ge 4 t) (fun x => ∏ k : Fin 3, rw1 (cf g k) (row g a c k) (x k)) (fun x => ∏ k : Fin 3, rw1 (cf g k) (row g b d k) (x k)) := by
    simp only [S A C, S B D, K3, ← integral_const_mul]
    --> ⊢ IM (ee g a b) (ee g c d) = ∑ x ∈ range 21, ∫ (a_1 : E3 × E3), gc 4 x * (pr g a 3 a_1.1 * pr g c 3 a_1.1 * (pr g b 3 a_1.2 * pr g d 3 a_1.2) * rexp (-ge 4 x * ds a_1.1 a_1.2))
    rw [← integral_finset_sum _ fun t _ => (K3_int (ge_nn 4 t) ((dec_pr g a 3).mul (dec_pr g c 3).tame).int ((dec_pr g b 3).mul (dec_pr g d 3).tame).int).const_mul _]
    --> ⊢ IM (ee g a b) (ee g c d) = ∫ (a_1 : E3 × E3), ∑ i ∈ range 21, gc 4 i * (… * rexp (-ge 4 i * ds a_1.1 a_1.2))
    unfold IM ee mm GS; congr with z; rw [mul_sum, mul_sum]; /-> z : E3 × E3  ⊢ ∑ i ∈ range 21, pr g a 3 z.1 * pr g b 3 z.2 * (pr g c 3 z.1 * pr g d 3 z.2 * (gc 4 i * rexp (-ge 4 i * ds z.1 z.2))) = ∑ i ∈ range 21, gc 4 i * (pr g a 3 z.1 * pr g c 3 z.1 * (pr g b 3 z.2 * pr g d 3 z.2) * rexp (-ge 4 i * ds z.1 z.2)) -/ exact sc fun _ _ => by ring
  rw [this, ← sum_cut (m := 15) (n := 21) (by omega) fun t l h => by simp [(F_pos t l).2.2.2.resolve_left (by omega)], sum_div, sum_div]
  --> ⊢ ∑ i ∈ range 15, … / ↑16 = ∑ i ∈ range 15, (gc 4 i * K3 (ge 4 i) (fun x => ∏ k, rw1 (cf g ↑k) (row g a c ↑k) (x k)) fun x => ∏ k, rw1 (cf g ↑k) (row g b d ↑k) (x k)) / 16384
  refine sc fun t _ => ?_
  --> t : ℕ;  x✝ : t < 15
  --> ⊢ gc 4 t / 1024 * KI (ge 4 t) (rw1 (cf g 0) (row g a c 0)) (rw1 (cf g 0) (row g b d 0)) * (KI (ge 4 t) (rw1 (cf g 1) (row g a c 1)) (rw1 (cf g 1) (row g b d 1)) * KI (ge 4 t) (rw1 (cf g 2) (row g a c 2)) (rw1 (cf g 2) (row g b d 2))) / ↑16 = (gc 4 t * K3 (ge 4 t) … …) / 16384
  rw [K3_prod, Fin.prod_univ_three]; simp; /-> ⊢ … / 16 = gc 4 t * (KI (ge 4 t) (rw1 (cf g 0) (row g a c 0)) (rw1 (cf g 0) (row g b d 0)) * KI (ge 4 t) (rw1 (cf g 1) (row g a c 1)) (rw1 (cf g 1) (row g b d 1)) * KI (ge 4 t) (rw1 (cf g 2) (row g a c 2)) (rw1 (cf g 2) (row g b d 2))) / 16384 -/ ring
lemma Mk_ap {k P Q} (K : k < 4) (p : P < 5000) (q : Q < 5000) (l : P/250 < Q/250+1) : Ap (Mk (4*g+k) (tri (Q/250) (P/250)) (P%250) (Q%250)) (IM (eP g P) (Pj k (eP g Q)) / 65536) 36 := by
  have A (h) (_ : h < 4) : Ap (Mhf g h P Q) (IM (eP g P) (fun z => eP g Q (act h z)) / 16384) 32 := by
    obtain ⟨a, b, -⟩ := F_pa P p; obtain ⟨c, d, -⟩ := F_pa Q q
    --> a : pa P < 105;  b : pb P < 210;  c : pa Q < 105;  d : pb Q < 210
    replace a : 2 * pa P < 210 := by omega
    replace c : 2 * pa Q < 210 := by omega
    have B {u v} (c : u < 210) (d : v < 210) : Ap (if h < 2 then eri g (2*pa P) (pb P) u v else fs (sg g u + sg g v) (eri g (2*pa P) (pb P) (mate u) (mate v))) (IM (eP g P) (fun z => pr g u 3 (rj (h/2) z.1) * pr g v 3 (rj (h/2) z.2)) / 16384) 32 := by
      simp only [rj, show h/2 = 0 ↔ h < 2 by omega]; split_ifs
      --> h✝ : h < 2
      --> ⊢ Ap (eri g (2 * pa P) (pb P) u v) ((IM (eP g P) fun z => pr g u 3 (id z.1) * pr g v 3 (id z.2)) / 16384) 32
      · exact eri_ap G a b c d
      --> h✝ : ¬h < 2
      --> ⊢ Ap (fs (sg g u + sg g v) …) ((IM (eP g P) fun z => pr g u 3 (ro z.1) * pr g v 3 (ro z.2)) / 16384) 32
      refine ((eri_ap G a b (by unfold mate; omega) (by unfold mate; omega)).fs _).to ?_ le_rfl
      --> ⊢ pm (sg g u + sg g v) * (IM (ee g (2 * pa P) (pb P)) (ee g (mate u) (mate v)) / 16384) = … / 16384
      simp only [← mul_div_assoc, IM, ← integral_const_mul, pr_ro G c, pr_ro G d, eP, ee, pm_eq, pow_add]; congr with z; /-> z : E3 × E3  ⊢ (-1) ^ sg g u * (-1) ^ sg g v * (pr g (2 * pa P) 3 z.1 * pr g (pb P) 3 z.2 * (pr g (mate u) 3 z.1 * pr g (mate v) 3 z.2 * mm z)) = pr g (2 * pa P) 3 z.1 * pr g (pb P) 3 z.2 * ((-1) ^ sg g u * pr g (mate u) 3 z.1 * ((-1) ^ sg g v * pr g (mate v) 3 z.2) * mm z) -/ ring
    by_cases e : h%2 = 0 <;> simp only [Mhf, act, e, if_true, if_false]
    --> e : h % 2 = 0
    --> ⊢ Ap (if h < 2 then eri g (2 * pa P) (pb P) (2 * pa Q) (pb Q) else fs (sg g (2 * pa Q) + sg g (pb Q)) (eri g (2 * pa P) (pb P) (mate (2 * pa Q)) (mate (pb Q)))) ((IM (eP g P) fun z => eP g Q (rj (h / 2) z.1, rj (h / 2) z.2)) / 16384) 32
    · exact B c d
    --> e : ¬h % 2 = 0
    --> ⊢ Ap (if h < 2 then eri g (2 * pa P) (pb P) (pb Q) (2 * pa Q) else fs (sg g (pb Q) + sg g (2 * pa Q)) (eri g (2 * pa P) (pb P) (mate (pb Q)) (mate (2 * pa Q)))) ((IM (eP g P) fun z => eP g Q (rj (h / 2) z.2, rj (h / 2) z.1)) / 16384) 32
    exact (B d c).to (by congr 2; exact funext fun _ => mul_comm _ _) le_rfl
  simp only [Mk, Mh, F_tri (Q/250) (by omega) (P/250) (by omega), show (4*g+k)/4 = g by omega, show 250 * min (Q/250) (P/250) + P%250 = P by omega, show 250 * max (Q/250) (P/250) + Q%250 = Q by omega]
  --> ⊢ Ap (0 + ∑ x ∈ range 4, fs ((4 * g + k) * x + (4 * g + k) / 2 * (x / 2)) (Mhf g x P Q) / 4) … 36
  refine (ap_mean 4 0 (by omega) (by norm_num) (fun h l => (A h l).fs _) (by norm_num)).to ?_ (by norm_num)
  --> ⊢ (∑ i ∈ range 4, pm ((4 * g + k) * i + (4 * g + k) / 2 * (i / 2)) * ((IM (eP g P) fun z => eP g Q (act i z)) / 16384)) / ↑4 = IM (eP g P) (Pj k (eP g Q)) / 65536
  unfold Pj; rw [IM_sum _ _ (dec_eP _ _) (dec_act (dec_eP _ _)), sum_div, sum_div]
  --> ⊢ ∑ i ∈ range 4, … / ↑4 = ∑ i ∈ range 4, (chi k i * IM (eP g P) fun z => eP g Q (act i z)) / 65536
  refine sc fun h _ => ?_
  --> h : ℕ;  x✝ : h < 4
  --> ⊢ pm ((4 * g + k) * h + (4 * g + k) / 2 * (h / 2)) * ((IM (eP g P) fun z => eP g Q (act h z)) / 16384) / ↑4 = (chi k h * IM (eP g P) fun z => eP g Q (act h z)) / 65536
  have : (4*g+k)*h + (4*g+k)/2*(h/2) = 2*(2*g*h+g*(h/2)) + (k*h+k/2*(h/2)) := by rw [show (4*g+k)/2 = 2*g+k/2 by omega]; /-> ⊢ (4 * g + k) * h + (2 * g + k / 2) * (h / 2) = 2 * (2 * g * h + g * (h / 2)) + (k * h + k / 2 * (h / 2)) -/ ring
  rw [this, pm, Nat.mul_add_mod, ← pm, chi]; push_cast; /-> ⊢ pm (k * h + k / 2 * (h / 2)) * … / 4 = (pm (k * h + k / 2 * (h / 2)) * …) / 65536 -/ ring
lemma Bf_ge {k} (K : k < 4) (x : ℕ → ℝ) : 4 * IM (fun z => ∑ P ∈ range 5000, x P * eP g P z) (Pj k fun z => ∑ P ∈ range 5000, x P * eP g P z) ≤ Bf (4*g+k) x x := by
  obtain ⟨M, hM⟩ : ∃ M : ℕ → ℕ → ℝ, ∀ P Q, IM (eP g P) (Pj k (eP g Q)) = M P Q := ⟨_, fun _ _ => rfl⟩
  have S (P Q) : M P Q = M Q P := by
    simp only [← hM]; unfold Pj; simp only [IM_sum _ _ (dec_eP _ _) (dec_act (dec_eP _ _))]
    --> ⊢ (∑ i ∈ range 4, chi k i * IM (eP g P) fun z => eP g Q (act i z)) = ∑ i ∈ range 4, chi k i * IM (eP g Q) fun z => eP g P (act i z)
    refine sc fun h _ => congrArg _ ?_
    --> h : ℕ;  x✝ : h < 4  ⊢ (IM (eP g P) fun z => eP g Q (act h z)) = IM (eP g Q) fun z => eP g P (act h z)
    have M (z) : mm (act h z) = mm z := by unfold mm act rj; split_ifs <;> simp [ds_ro, ds_comm]
    have I (z) : act h (act h z) = z := by unfold act rj; split_ifs <;> simp
    have := integral_map (m_act h).aemeasurable ((dec_eP g P).mul ((dec_act (dec_eP g Q) h).mul tame_mm).tame).1.aestronglyMeasurable
    --> this : ∫ (y : E3 × E3), eP g P y * (eP g Q (act h y) * mm y) ∂Measure.map (act h) volume = ∫ (x : E3 × E3), eP g P (act h x) * (eP g Q (act h (act h x)) * mm (act h x)) ∂volume
    simp only [(m_act h).map_eq, M, I] at this; /-> this : ∫ (y : E3 × E3), … ∂volume = ∫ (x : E3 × E3), eP g P (act h x) * (eP g Q x * mm x) ∂volume -/ exact this.trans (IM_comm _ _)
  have e : (Pj k fun z => ∑ P ∈ range 5000, x P * eP g P z) = fun z => ∑ P ∈ range 5000, x P * Pj k (eP g P) z := by funext z; unfold Pj; /-> z : E3 × E3  ⊢ ∑ h ∈ range 4, chi k h * (fun z => ∑ P ∈ range 5000, x P * eP g P z) (act h z) = ∑ P ∈ range 5000, x P * ∑ h ∈ range 4, chi k h * eP g P (act h z) -/ sumring
  rw [e, IM_sum _ _ (by fun_prop) fun _ => dec_Pj _ (dec_eP _ _), sc fun Q _ => by rw [IM_comm, IM_sum _ _ (dec_Pj _ (dec_eP _ _)) (dec_eP _), sc fun P _ => by rw [IM_comm, hM]]]
  --> ⊢ 4 * ∑ i ∈ range 5000, x i * ∑ i_1 ∈ range 5000, x i_1 * M i_1 i ≤ Bf (4 * g + k) x x
  have a := quad_err 5000 x (fun P Q => Wb (Q/250) (P/250) * (4 * M P Q)) (Bm (4*g+k)) 0.0000000002 fun P p Q q => by
    --> P : ℕ;  p : P < 5000;  Q : ℕ;  q : Q < 5000
    --> ⊢ |Bm (4 * g + k) P Q - Wb (Q / 250) (P / 250) * (4 * M P Q)| ≤ 2e-10
    rw [Bm, ← mul_sub, Wb, abs_mul, ← hM]; split_ifs with h
    --> h : P / 250 < Q / 250 + 1
    --> ⊢ |wt (Q / 250) (P / 250)| * |Mv (Mk (4 * g + k) (tri (Q / 250) (P / 250)) (P % 250) (Q % 250)) - 4 * IM (eP g P) (Pj k (eP g Q))| ≤ 2e-10
    · grw [Mv_ap (Mk_ap G K p q h)]; unfold wt; /-> ⊢ |if Q / 250 = P / 250 then 1 else 2| * 1e-10 ≤ 2e-10 -/ split_ifs <;> norm_num
    --> h : ¬P / 250 < Q / 250 + 1
    --> ⊢ |0| * |Mv (Mk (4 * g + k) (tri (Q / 250) (P / 250)) (P % 250) (Q % 250)) - 4 * IM (eP g P) (Pj k (eP g Q))| ≤ 2e-10
    norm_num
  --> a : ∑ i ∈ range 5000, ∑ j ∈ range 5000, x i * (Wb (j / 250) (i / 250) * (4 * M i j)) * x j ≤ ∑ i ∈ range 5000, ∑ j ∈ range 5000, x i * Bm (4 * g + k) i j * x j + ↑5000 * 2e-10 * ∑ i ∈ range 5000, x i * x i
  have b : ∑ P ∈ range 5000, ∑ Q ∈ range 5000, x P * x Q * (Wb (Q/250) (P/250) * M P Q + Wb (P/250) (Q/250) * M Q P) = ∑ P ∈ range 5000, ∑ Q ∈ range 5000, x P * x Q * (2 * M P Q) := sc fun P _ => sc fun Q _ => by
    --> P : ℕ;  x✝¹ : P < 5000;  Q : ℕ;  x✝ : Q < 5000
    --> ⊢ x P * x Q * (Wb (Q / 250) (P / 250) * M P Q + Wb (P / 250) (Q / 250) * M Q P) = x P * x Q * (2 * M P Q)
    rw [S P Q]; unfold Wb wt; /-> ⊢ x P * x Q * ((if P / 250 < Q / 250 + 1 then if Q / 250 = P / 250 then 1 else 2 else 0) * M Q P + (if Q / 250 < P / 250 + 1 then if P / 250 = Q / 250 then 1 else 2 else 0) * M Q P) = x P * x Q * (2 * M Q P) -/ split_ifs <;> first | omega | ring
  revert a b; simp only [Bf, Nat.cast_ofNat]; sumlin
lemma GG_eq {w I J} (W : w < 2) (i : I < 351) (j : J < 351) : GG g w I J = dl (blk w I) (blk w J) * Bf (4*g+blk w J) (xv g w I) (xv g w J) := by
  have C {I} (i : I < 351) (f : ℕ → ℝ) : ∑ P ∈ range 5000, xv g w I P * f P = ∑ b ∈ range (ln g w I), ∑ i ∈ range 250, xv g w I (250*b+i) * f (250*b+i) := by
    rw [← sum_cut (m := 250 * ln g w I) (by have := F_ln g G w W I i; omega) fun P _ h => by simp [xv, xq, h.not_gt, sv], sum_blk]
  unfold GG dl; split_ifs; swap; /-> h✝ : ¬blk w I = blk w J  ⊢ 0 = 0 * Bf (4 * g + blk w J) (xv g w I) (xv g w J) -/ simp
  --> h✝ : blk w I = blk w J
  --> ⊢ ∑ b ∈ range (ln g w I), ∑ i ∈ range 250, xv g w I (250 * b + i) * Mx g w b J i = 1 * …
  rw [one_mul, Bf, C i]; refine sc fun b _ => sc fun i l => congrArg _ (congrArg (· + _) ?_)
  --> b : ℕ;  x✝ : b < ln g w I;  i : ℕ;  l : i < 250
  --> ⊢ (∑ c ∈ range (ln g w J), if b < c + 1 then wt c b * Mx1 g w J (4 * g + blk w J) (tri c b) i c else 0) / 2305843009213693952 = ∑ Q ∈ range 5000, Bm (4 * g + blk w J) (250 * b + i) Q * xv g w J Q
  simp only [mul_comm (Bm _ _ _)]; rw [C j, sum_div]; refine sc fun c _ => ?_
  --> c : ℕ;  x✝ : c < ln g w J
  --> ⊢ (if b < c + 1 then … else 0) / 2305843009213693952 = ∑ i_1 ∈ range 250, xv g w J (250 * c + i_1) * Bm (4 * g + blk w J) (250 * b + i) (250 * c + i_1)
  have e (b) {i} (l : i < 250) : (250*b+i)/250 = b ∧ (250*b+i)%250 = i := by omega
  rw [sc fun k m => by rw [Bm, (e b l).1, (e b l).2, (e c m).1, (e c m).2]]
  --> ⊢ … = ∑ i_1 ∈ range 250, xv g w J (250 * c + i_1) * (Wb c b * Mv (Mk (4 * g + blk w J) (tri c b) i i_1))
  simp only [Mx1, sdot, Nat.cast_ofNat, add_sub_cancel_right, Wb, Mv, xv]; split_ifs <;> sumring
lemma H2_ap {j w I a b} (J : j < 2) (A : a < 246) (B : b < 246) : Ap (Hg g w I a b) (Tj g j w I a b / 524288) 522 := by
  have S {p a} (P : p < 246) (A : a < 210) : Ap (Sq g p a) (SJ g j a p) 1 := by
    obtain ⟨h, i⟩ := F_Sq g G p P a A j J; rw [i] at h ⊢; /-> h : qz (SJ g j a p) ≤ 4611686018427387904;  i : Sq g p a = qz (SJ g j a p)  ⊢ Ap (qz (SJ g j a p)) (SJ g j a p) 1 -/ exact ap_qz h
  have X (a b) : Ap (Xd g w I a b) ((if pos a b < 5000 then xv g w I (pos a b) else 0) / 8) 0 := by
    unfold Xd xv sv; split_ifs; swap; /-> h✝ : ¬pos a b < 5000  ⊢ Ap (17179869184 * min 134217728 268435456) (0 / 8) 0 -/ norm_num [Ap, vl]
    --> h✝ : pos a b < 5000
    --> ⊢ Ap (17179869184 * min (xq g w I (pos a b)) 268435456) ((↑(min (xq g w I (pos a b)) 268435456) - 134217728) / 16777216 / 8) 0
    have l := min_le_right (xq g w I (pos a b)) 268435456; generalize min (xq g w I _) _ = q at *
    --> q : ℕ;  l : q ≤ 268435456  ⊢ Ap (17179869184 * q) ((↑q - 134217728) / 16777216 / 8) 0
    refine ⟨by omega, ?_, ?_⟩ <;> rify at l <;> simp only [abs_le, vl, Nat.cast_mul, Nat.cast_ofNat] <;> constructor <;> linarith only [l, q.cast_nonneg (α := ℝ)]
  have H (c) (l : c < 105) := ap_mean (n := 2*c+2) 256 (9007199254740992*(254-2*c)) (by omega) (by omega) (fun d m => (X c d).mul (S B (a := d) (by omega))) (by norm_num)
  --> H : ∀ c < 105, Ap (9007199254740992 * (254 - 2 * c) + ∑ i ∈ range (2 * c + 2), fm (Xd g w I c i) (Sq g b i) / 256) ((∑ i ∈ range (2 * c + 2), (if pos c i < 5000 then xv g w I (pos c i) else 0) / 8 * SJ g j i b) / ↑256) (0 + 1 + 4 + ↑256)
  unfold Hg
  --> ⊢ Ap (1360087087465889792 + ∑ c ∈ range 105, fm (Sq g a (2 * c)) (H1 g w I b c) / 256) (Tj g j w I a b / 524288) 522
  refine (ap_mean 256 1360087087465889792 (by omega) (by norm_num) (fun c (l : c < 105) => (S A (a := 2*c) (by omega)).mul (H c l)) (by norm_num)).to ?_ (by norm_num)
  --> ⊢ (∑ i ∈ range 105, SJ g j (2 * i) a * ((∑ i_1 ∈ range (2 * i + 2), (if pos i i_1 < 5000 then xv g w I (pos i i_1) else 0) / 8 * SJ g j i_1 b) / ↑256)) / ↑256 = Tj g j w I a b / 524288
  have : Tj g j w I a b = ∑ c ∈ range 105, ∑ d ∈ range (2*c+2), (if pos c d < 5000 then xv g w I (pos c d) else 0) * SJ g j (2*c) a * SJ g j d b := by
    rw [sum_sigma']
    --> ⊢ Tj g j w I a b = ∑ x ∈ (range 105).sigma fun c => range (2 * c + 2), (if pos x.fst x.snd < 5000 then xv g w I (pos x.fst x.snd) else 0) * SJ g j (2 * x.fst) a * SJ g j x.snd b
    refine sum_of_injOn (fun P => ⟨pa P, pb P⟩) (fun P p Q q h => ?_) (fun P p => ?_) (fun ⟨c, d⟩ p q => ?_) fun P p => ?_
    --> P : ℕ;  p : P ∈ ↑(range 5000);  Q : ℕ;  q : Q ∈ ↑(range 5000)
    --> h : (fun P => ⟨pa P, pb P⟩) P = (fun P => ⟨pa P, pb P⟩) Q  ⊢ P = Q
    · simp at p q h; /-> p : P < 5000;  q : Q < 5000;  h : pa P = pa Q ∧ pb P = pb Q -/ rw [← (F_pa P p).2.2, h.1, h.2, (F_pa Q q).2.2]
    --> P : ℕ;  p : P ∈ ↑(range 5000)
    --> ⊢ (fun P => ⟨pa P, pb P⟩) P ∈ ↑((range 105).sigma fun c => range (2 * c + 2))
    · simp at p ⊢; /-> p : P < 5000  ⊢ pa P < 105 ∧ pb P < 2 * pa P + 2 -/ exact ⟨(F_pa P p).1, F_pab P p⟩
    --> x✝ : (_ : ℕ) × ℕ;  c d : ℕ;  p : ⟨c, d⟩ ∈ (range 105).sigma fun c => range (2 * c + 2)
    --> q : ⟨c, d⟩ ∉ (fun P => ⟨pa P, pb P⟩) '' ↑(range 5000)
    --> ⊢ (if pos ⟨c, d⟩.fst ⟨c, d⟩.snd < 5000 then xv g w I (pos ⟨c, d⟩.fst ⟨c, d⟩.snd) else 0) * SJ g j (2 * ⟨c, d⟩.fst) a * SJ g j ⟨c, d⟩.snd b = 0
    · simp at p q; rw [if_neg]; /-> p : c < 105 ∧ d < 2 * c + 2;  q : ∀ x < 5000, pa x = c → ¬pb x = d  ⊢ 0 * SJ g j (2 * ⟨c, d⟩.fst) a * SJ g j ⟨c, d⟩.snd b = 0 -/ simp
      --> p : c < 105 ∧ d < 2 * c + 2;  q : ∀ x < 5000, pa x = c → ¬pb x = d
      --> ⊢ ¬pos ⟨c, d⟩.fst ⟨c, d⟩.snd < 5000
      intro h; have := (F_pb c p.1 d (by omega)).resolve_left (not_le.2 h); /-> h : pos ⟨c, d⟩.fst ⟨c, d⟩.snd < 5000;  this : pa (pos c d) = c ∧ pb (pos c d) = d  ⊢ False -/ exact q _ h this.1 this.2
    --> P : ℕ;  p : P ∈ range 5000
    --> ⊢ xv g w I P * SJ g j (2 * pa P) a * SJ g j (pb P) b = (if pos ⟨pa P, pb P⟩.fst ⟨pa P, pb P⟩.snd < 5000 then xv g w I (pos ⟨pa P, pb P⟩.fst ⟨pa P, pb P⟩.snd) else 0) * SJ g j (2 * ⟨pa P, pb P⟩.fst) a * SJ g j ⟨pa P, pb P⟩.snd b
    simp at p; /-> p : P < 5000 -/ simp [F_pa P p, p]
  simp only [this, sum_div, mul_sum]; /-> ⊢ ∑ x ∈ range 105, ∑ i ∈ range (2 * x + 2), SJ g j (2 * x) a * ((if pos x i < 5000 then xv g w I (pos x i) else 0) / 8 * SJ g j i b / ↑256) / ↑256 = ∑ x ∈ range 105, ∑ i ∈ range (2 * x + 2), (if pos x i < 5000 then xv g w I (pos x i) else 0) * SJ g j (2 * x) a * SJ g j i b / 524288 -/ exact sc fun _ _ => sc fun _ _ => by push_cast; /-> x✝² : x✝³ < 105;  x✝ : x✝¹ < 2 * x✝³ + 2  ⊢ SJ g j (2 * x✝³) a * ((if pos x✝³ x✝¹ < 5000 then xv g w I (pos x✝³ x✝¹) else 0) / 8 * SJ g j x✝¹ b / 256) / 256 = (if pos x✝³ x✝¹ < 5000 then xv g w I (pos x✝³ x✝¹) else 0) * SJ g j (2 * x✝³) a * SJ g j x✝¹ b / 524288 -/ ring
lemma GX_ap {a b q r} (A : a < 246) (B : b < 246) (Q : q < 26) (R : r < 26) : |GX g a b q r - Gt g a b q r| ≤ 0.000000001 := by
  have t : tr1 (tri q r) + tr2 (tri q r) = q + r := tri_sym (· + ·) add_comm (by omega) (by omega)
  have e : GX g a b q r - Gt g a b q r = -524288 * ∑ w ∈ range 2, ∑ j ∈ range 2, pm (j * ((a+b+q+r)%2)) * sn w q r * ((vl (Hg g w (tri q r) a b) - Tj g j w (tri q r) a b / 524288) + pm w * (vl (Hg g w (tri q r) b a) - Tj g j w (tri q r) b a / 524288)) := by
    have H (w a b) (e : (a+b+q+r)%2 = 0) : H2 g w (tri q r) b (a/2) = Hg g w (tri q r) a b := by simp only [H2, Hg, show 2*(a/2)+(b+tr1 (tri q r)+tr2 (tri q r))%2 = a by omega]
    rw [Gt, if_ctx_congr Iff.rfl (fun e => by rw [sc fun w _ => by rw [H w a b e, H w b a (by omega)]]) fun _ => rfl]
    --> ⊢ (GX g a b q r - if (a + b + q + r) % 2 = 0 then 1048576 * ∑ i ∈ range 2, sn i q r * (vl (Hg g i (tri q r) a b) + pm i * vl (Hg g i (tri q r) b a)) else 0) = …
    simp only [GX, Gt, cK, blk, t, show (a+b+q+r)%2 = (a%2+b%2+(q+r)%2)%2 by omega]
    --> ⊢ (∑ x ∈ range 4, dl (x % 2 + 2 * ((q + r) % 2)) x * sn (x % 2) q r * ∑ h ∈ range 4, chi x h * Th g h (x % 2) (tri q r) a b - if (a % 2 + b % 2 + (q + r) % 2) % 2 = 0 then … else 0) = -524288 * ∑ x ∈ range 2, ∑ x_1 ∈ range 2, pm (x_1 * ((a % 2 + b % 2 + (q + r) % 2) % 2)) * sn x q r * (vl (Hg g x (tri q r) a b) - Tj g x_1 x (tri q r) a b / 524288 + pm x * (vl (Hg g x (tri q r) b a) - Tj g x_1 x (tri q r) b a / 524288))
    rcases a.mod_two_eq_zero_or_one with x | x <;> rcases b.mod_two_eq_zero_or_one with y | y <;> rcases (q+r).mod_two_eq_zero_or_one with z | z <;> simp [x, y, z, sum_range_succ, dl, chi, Th, pm] <;> ring
  rw [e]
  --> ⊢ |-524288 * ∑ w ∈ range 2, ∑ j ∈ range 2, pm (j * ((a + b + q + r) % 2)) * sn w q r * (vl (Hg g w (tri q r) a b) - Tj g j w (tri q r) a b / 524288 + pm w * (vl (Hg g w (tri q r) b a) - Tj g j w (tri q r) b a / 524288))| ≤ 1e-9
  have p (w) : |pm w| = 1 := by simp [pm_eq]
  have s (w) : |sn w q r| = 1 := by unfold sn; /-> ⊢ |if q < r then pm w else 1| = 1 -/ split_ifs <;> simp [p]
  rw [abs_mul]; grw [abs_sum_le_sum_abs, sle fun w _ => (abs_sum_le_sum_abs _ _).trans (sle (g := fun _ => 1044/2305843009213693952) fun j J => ?_)]
  --> ⊢ |(-524288)| * ∑ i ∈ range 2, ∑ i ∈ range 2, 1044 / 2305843009213693952 ≤ 1e-9
  · norm_num
  --> w : ℕ;  x✝ : w < 2;  j : ℕ;  J : j < 2  ⊢ |…| ≤ 1044 / 2305843009213693952
  grw [abs_mul, abs_mul, p, s, abs_add_le, abs_mul, p, (H2_ap G J A B).2.2, (H2_ap G J B A).2.2]; /-> ⊢ 1 * 1 * (522 / 2305843009213693952 + 1 * (522 / 2305843009213693952)) ≤ 1044 / 2305843009213693952 -/ norm_num
lemma Th_eq (h) (H : h < 4) (w I z) : ∑ P ∈ range 5000, xv g w I P * eP g P (act h z) = ∑ a ∈ range 246, ∑ b ∈ range 246, Th g h w I a b * (ph g a z.1 * ph g b z.2) := by
  have S (x) {a} (l : a < 210) : pr g a 3 (rj (h/2) x) = ∑ p ∈ range 246, pm (h/2*p) * SJ g (h/2) a p * ph g p x := by
    obtain e | e : h/2 = 0 ∨ h/2 = 1 := by omega
    · rw [e]; /-> ⊢ pr g a 3 (rj 0 x) = ∑ p ∈ range 246, pm (0 * p) * SJ g 0 a p * ph g p x -/ simpa [rj, pm, SJ] using pr_ph G (by omega) x
    rw [e, rj, if_neg one_ne_zero, pr_ro G l, pr_ph G (by unfold mate; omega), mul_sum]
    --> ⊢ ∑ i ∈ range 246, pm (sg g a) * (SC g (mate a) i * ph g i x) = ∑ p ∈ range 246, pm (1 * p) * SJ g 1 a p * ph g p x
    refine sc fun p _ => ?_
    --> p : ℕ;  x✝ : p < 246
    --> ⊢ pm (sg g a) * (SC g (mate a) p * ph g p x) = pm (1 * p) * SJ g 1 a p * ph g p x
    simp only [SJ, one_ne_zero, if_false, one_mul, pm.eq_1 p]; /-> ⊢ … = (if p % 2 = 0 then 1 else -1) * ((if p % 2 = 0 then 1 else -1) * pm (sg g a) * SC g (mate a) p) * ph g p x -/ split_ifs <;> ring
  unfold Th act Tj eP ee
  split_ifs <;> (dsimp only; rw [sc fun P p => by rw [S _ (F_pa P p).2.1, S _ (by have := F_pa P p; omega)]]; sumring)
lemma bazley {F} (d : Dec F) (x : ℕ → ℕ → ℝ) : 2 * ∑ q ∈ range 26, ∑ r ∈ range 26, ∑ a ∈ range 246, ∑ b ∈ range 246, GX g a b q r * (ip (fun z : E3 × E3 => ph g a z.1 * ph g b z.2) F * x q r) ≤ (∫ z, F z * F z * mi z) + ∑ p ∈ range 26, ∑ q ∈ range 26, ∑ r ∈ range 26, ∑ s ∈ range 26, Gm g p q r s * (x p q * x r s) := by
  obtain ⟨v, V⟩ : ∃ v : ℕ → ℕ → ℝ, ∀ k P, v k P = ∑ q ∈ range 26, ∑ r ∈ range 26, x q r * cK k q r * xv g (k%2) (tri q r) P := ⟨_, fun _ _ => rfl⟩
  have a := (orth (fun k z => ∑ P ∈ range 5000, v k P * eP g P z) fun k => by fun_prop).trans_le (sle fun k K => Bf_ge G K (v k))
  --> a : (IM (fun z => ∑ k ∈ range 4, Pj k (fun z => ∑ P ∈ range 5000, v k P * eP g P z) z) fun z => ∑ k ∈ range 4, Pj k (fun z => ∑ P ∈ range 5000, v k P * eP g P z) z) ≤ ∑ i ∈ range 4, Bf (4 * g + i) (v i) (v i)
  have b : ∑ k ∈ range 4, Bf (4*g+k) (v k) (v k) = ∑ p ∈ range 26, ∑ q ∈ range 26, ∑ r ∈ range 26, ∑ s ∈ range 26, Gm g p q r s * (x p q * x r s) := by
    trans ∑ p ∈ range 26, ∑ q ∈ range 26, ∑ r ∈ range 26, ∑ s ∈ range 26, (∑ k ∈ range 4, cK k p q * cK k r s * Bf (4*g+k) (xv g (k%2) (tri p q)) (xv g (k%2) (tri r s))) * (x p q * x r s)
    --> ⊢ … = ∑ p ∈ range 26, ∑ q ∈ range 26, ∑ r ∈ range 26, ∑ s ∈ range 26, (∑ k ∈ range 4, cK k p q * cK k r s * Bf (4 * g + k) (xv g (k % 2) (tri p q)) (xv g (k % 2) (tri r s))) * (x p q * x r s)
    · simp only [Bf, V]; sumring
    --> ⊢ ∑ p ∈ range 26, ∑ q ∈ range 26, ∑ r ∈ range 26, ∑ s ∈ range 26, (∑ k ∈ range 4, cK k p q * cK k r s * Bf (4 * g + k) (xv g (k % 2) (tri p q)) (xv g (k % 2) (tri r s))) * (x p q * x r s) = …
    refine sc fun p P => sc fun q Q => sc fun r R => sc fun s S => congrArg (· * _) ?_
    --> p : ℕ;  P : p < 26;  q : ℕ;  Q : q < 26;  r : ℕ;  R : r < 26;  s : ℕ;  S : s < 26
    --> ⊢ ∑ k ∈ range 4, … = Gm g p q r s
    rw [Gm, sc (n := 2) fun w W => by rw [GG_eq G W (tri_lt P Q) (tri_lt R S)]]
    --> ⊢ … = ∑ i ∈ range 2, sn i p q * sn i r s * (dl (blk i (tri p q)) (blk i (tri r s)) * Bf (4 * g + blk i (tri r s)) (xv g i (tri p q)) (xv g i (tri r s)))
    rcases (tr1 (tri p q) + tr2 (tri p q)).mod_two_eq_zero_or_one with y | y <;> rcases (tr1 (tri r s) + tr2 (tri r s)).mod_two_eq_zero_or_one with z | z <;> simp [cK, blk, y, z, sum_range_succ, dl]
  obtain ⟨T, hT⟩ : ∃ T : ℕ → ℕ → E3 × E3 → ℝ, ∀ a b z, ph g a z.1 * ph g b z.2 = T a b z := ⟨_, fun _ _ _ => rfl⟩
  have D (a b) : Dec (T a b) := funext (hT a b) ▸ (dec_ph _ _).tensor (dec_ph _ _)
  have c (z) : ∑ k ∈ range 4, Pj k (fun z => ∑ P ∈ range 5000, v k P * eP g P z) z = ∑ q ∈ range 26, ∑ r ∈ range 26, ∑ a ∈ range 246, ∑ b ∈ range 246, GX g a b q r * x q r * T a b z := by
    trans ∑ q ∈ range 26, ∑ r ∈ range 26, ∑ k ∈ range 4, x q r * cK k q r * ∑ h ∈ range 4, chi k h * ∑ P ∈ range 5000, xv g (k%2) (tri q r) P * eP g P (act h z)
    --> ⊢ … = ∑ q ∈ range 26, ∑ r ∈ range 26, ∑ k ∈ range 4, x q r * cK k q r * ∑ h ∈ range 4, chi k h * ∑ P ∈ range 5000, xv g (k % 2) (tri q r) P * eP g P (act h z)
    · simp only [Pj, V]; /-> ⊢ ∑ k ∈ range 4, ∑ x_1 ∈ range 4, chi k x_1 * ∑ x_2 ∈ range 5000, (∑ q ∈ range 26, ∑ r ∈ range 26, x q r * cK k q r * xv g (k % 2) (tri q r) x_2) * eP g x_2 (act x_1 z) = … -/ sumring
    --> ⊢ ∑ q ∈ range 26, ∑ r ∈ range 26, ∑ k ∈ range 4, x q r * cK k q r * ∑ h ∈ range 4, chi k h * ∑ P ∈ range 5000, xv g (k % 2) (tri q r) P * eP g P (act h z) = …
    simp only [fun k w I => sc fun h l => congrArg (chi k h * ·) (Th_eq G h l w I z), GX, hT]; /-> ⊢ ∑ x_1 ∈ range 26, ∑ x_2 ∈ range 26, ∑ x_3 ∈ range 4, x x_1 x_2 * cK x_3 x_1 x_2 * ∑ x ∈ range 4, chi x_3 x * ∑ x_4 ∈ range 246, ∑ x_5 ∈ range 246, Th g x (x_3 % 2) (tri x_1 x_2) x_4 x_5 * T x_4 x_5 z = ∑ q ∈ range 26, ∑ r ∈ range 26, ∑ a ∈ range 246, ∑ b ∈ range 246, (∑ k ∈ range 4, cK k q r * ∑ h ∈ range 4, chi k h * Th g h (k % 2) (tri q r) a b) * x q r * T a b z -/ sumring
  simp only [b, c] at a
  --> a : (IM (fun z => ∑ q ∈ range 26, ∑ r ∈ range 26, ∑ a ∈ range 246, ∑ b ∈ range 246, GX g a b q r * x q r * T a b z) fun z => ∑ q ∈ range 26, ∑ r ∈ range 26, ∑ a ∈ range 246, ∑ b ∈ range 246, GX g a b q r * x q r * T a b z) ≤ ∑ p ∈ range 26, ∑ q ∈ range 26, ∑ r ∈ range 26, ∑ s ∈ range 26, Gm g p q r s * (x p q * x r s)
  have K (H) (e : Dec H) : 2 * ip H F ≤ (∫ z, F z * F z * mi z) + IM H H := by
    have := i_mono (f := fun z => 2 * (H z * F z)) (g := fun z => F z * F z * mi z + H z * (H z * mm z)) fun z => by
      --> z : E3 × E3  ⊢ 2 * (H z * F z) ≤ F z * F z * mi z + H z * (H z * mm z)
      have : 0 < mm z := lt_of_lt_of_le (by norm_num) (radM (ds_nn _ _))
      unfold mi; field_simp; /-> ⊢ 2 * H z * F z * mm z ≤ F z ^ 2 + H z ^ 2 * mm z ^ 2 -/ linarith only [sq_nonneg (F z - H z * mm z)]
    --> this : ∫ (x : E3 × E3), 2 * (H x * F x) ≤ ∫ (x : E3 × E3), F x * F x * mi x + H x * (H x * mm x)
    ilin at this; /-> this : 2 * ∫ (a : E3 × E3), H a * F a ≤ (∫ (x : E3 × E3), F x * F x * mi x) + ∫ (x : E3 × E3), H x * (H x * mm x) -/ exact this
  grw [← a, ← K _ (by fun_prop)]; simp only [hT]; iplin; apply le_of_eq; /-> ⊢ 2 * ∑ x_1 ∈ range 26, ∑ x_2 ∈ range 26, ∑ x_3 ∈ range 246, ∑ x_4 ∈ range 246, GX g x_3 x_4 x_1 x_2 * (ip (fun z => T x_3 x_4 z) F * x x_1 x_2) = 2 * ∑ x_1 ∈ range 26, ∑ x_2 ∈ range 26, ∑ x_3 ∈ range 246, ∑ x_4 ∈ range 246, GX g x_3 x_4 x_1 x_2 * x x_1 x_2 * ip (T x_3 x_4) F -/ sumring
end

end
section
/-! ## Onsager's inequality for the long-range kernel, with fluctuating fields -/
def ft (t b : ℝ) (c x : E3) := ∏ d, (√(2*t/(2*t-b) * √(t/π)) * gs (2*t*b/(2*t-b)) (c d) (x d))
lemma dec_ft {t b} (h : 0 < b ∧ b < 2*t) (c) : Dec (ft t b c) := by
  have p := sub_pos.2 h.2; have := h.1; have : 0 < t := by linarith
  --> p : 0 < 2 * t - b
  exact dec_prod fun d => (dec_gs (by positivity) _).mul' (tame_const _)
lemma ip_ft {t a b} (h : 0 < a ∧ a < 2*t) (i : 0 < b ∧ b < 2*t) (x y) : ∫ z, ft t a x z * ft t b y z = rk t a b (ds x y) := by
  have T : 0 < t := by linarith [h.1, h.2]
  have X {a} (h : 0 < a ∧ a < 2*t) : ∃ A > 0, 2*t*a/(2*t-a) = A ∧ 2*t/(2*t-a) = A/a ∧ a = 2*t*A/(2*t+A) := by
    have p := sub_pos.2 h.2; have := h.1
    --> p : 0 < 2 * t - a;  this : 0 < a
    exact ⟨2*t*a/(2*t-a), by positivity, rfl, by field_simp, by rw [eq_div_iff (by positivity)]; field_simp; /-> ⊢ 2 * t - a + a = 2 * t -/ ring⟩
  obtain ⟨A, p, a1, a2, a3⟩ := X h; obtain ⟨B, q, b1, b2, b3⟩ := X i
  --> A : ℝ;  p : A > 0;  a1 : 2 * t * a / (2 * t - a) = A;  a2 : 2 * t / (2 * t - a) = A / a
  --> a3 : a = 2 * t * A / (2 * t + A);  B : ℝ;  q : B > 0;  b1 : 2 * t * b / (2 * t - b) = B
  --> b2 : 2 * t / (2 * t - b) = B / b;  b3 : b = 2 * t * B / (2 * t + B)
  have e : 1/(1/a+1/b-1/t) = A*B/(A+B) := by rw [← one_div_div (A+B), a3, b3]; congr 1; field_simp; /-> ⊢ (2 * t + A) * B + A * (2 * t + B) - 2 * A * B = 2 * t * (A + B) -/ ring
  simp only [ft, rk, a1, a2, b1, b2, e, exp_ds, ← prod_mul_distrib]
  --> ⊢ ∫ (z : E3), ∏ x_1, √(A / a * √(t / π)) * gs A (x x_1) (z x_1) * (√(B / b * √(t / π)) * gs B (y x_1) (z x_1)) = √(t * (A * B / (A + B)) / (a * b)) ^ 3 * ∏ d, gs (A * B / (A + B)) (y d) (x d)
  rw [← Fin.prod_const, ← prod_mul_distrib, integral_fintype_prod_volume_eq_prod fun d z => √(A/a*√(t/π)) * gs A (x d) z * (√(B/b*√(t/π)) * gs B (y d) z)]
  --> ⊢ ∏ i, ∫ (x_1 : ℝ), √(A / a * √(t / π)) * gs A (x i) x_1 * (√(B / b * √(t / π)) * gs B (y i) x_1) = ∏ x_1, √(t * (A * B / (A + B)) / (a * b)) * gs (A * B / (A + B)) (y x_1) (x x_1)
  refine prod_congr rfl fun d _ => (((i_mom (add_pos p q) 0 ((A*x d+B*y d)/(A+B))).mul (gs (A*B/(A+B)) (y d) (x d))).mul (√(A/a*√(t/π)) * √(B/b*√(t/π)))).eq (fun z => ?_) ?_
  --> d : Fin 3;  x✝ : d ∈ univ;  z : ℝ
  --> ⊢ √(A / a * √(t / π)) * gs A (x d) z * (√(B / b * √(t / π)) * gs B (y d) z) = √(A / a * √(t / π)) * √(B / b * √(t / π)) * (gs (A * B / (A + B)) (y d) (x d) * (z ^ 0 * gs (A + B) ((A * x d + B * y d) / (A + B)) z))
  · rw [mul_mul_mul_comm]; simp only [pow_zero, one_mul, gs, ← exp_add]; congr 2; field_simp; /-> ⊢ (-(A * (z - x d) ^ 2) + -(B * (z - y d) ^ 2)) * (A + B) = -(A * B * (x d - y d) ^ 2) + -(z * (A + B) - (A * x d + B * y d)) ^ 2 -/ ring
  --> d : Fin 3;  x✝ : d ∈ univ
  --> ⊢ √(A / a * √(t / π)) * √(B / b * √(t / π)) * (gs (A * B / (A + B)) (y d) (x d) * (√(π * (1 / (A + B))) * mom 0 ((A * x d + B * y d) / (A + B)) (1 / (A + B)))) = √(t * (A * B / (A + B)) / (a * b)) * gs (A * B / (A + B)) (y d) (x d)
  have m (u v) : mom 0 u v = 1 := by simp [mom, cb]; rw [db]; /-> ⊢ (if 0 = 0 then 1 else (↑0 - 1 / 2) * db (0 - 1)) = 1 -/ simp
  have := h.1; have := i.1
  --> this✝ : 0 < a;  this : 0 < b
  rw [m, mul_one, mul_comm (gs _ _ _), ← mul_assoc, ← sqrt_mul (by positivity), ← sqrt_mul (by positivity), mul_mul_mul_comm (A/a), mul_self_sqrt (by positivity)]; congr 2; /-> ⊢ A / a * (B / b) * (t / π) * (π * (1 / (A + B))) = t * (A * B / (A + B)) / (a * b) -/ field_simp
lemma rk_t {t b} (T : 0 < t) (h : 0 < b) (z) : rk t t b z = exp (-b*z) := by simp [rk, T.ne', h.ne']
def FK (g k : ℕ) (x : E3) := ∑ t ∈ range 21, ∑ z ∈ range 82, oq g t z k * g3 (ob g t z) (oz g z) x
def fa (g z : ℕ) := g3 |be g z| (oz g z)
@[fun_prop] lemma tame_fa (g z) : Tame (fa g z) := tame_g3 (abs_nonneg _) _
def fb (g z b : ℕ) (x : E3) := fa g z x * pr g b 3 x
@[fun_prop] lemma dec_fb (g z b) : Dec (fb g z b) := by unfold fb; /-> ⊢ Dec fun x => fa g z x * pr g b 3 x -/ fun_prop
def Yf (g k p q : ℕ) := if q < 26 then yv g p q k else if p < 26 then -yv g q p k else 0
def zL (g q : ℕ) (x : E3) := ∑ z ∈ range 76, ∑ b ∈ range 246, uu g q z b * fb g z b x
def zH (g q : ℕ) (x : E3) := ∑ z ∈ range 76, ∑ b ∈ range 246, (-∑ p ∈ range 26, Yz g (26+q) p z * CC g p b) * fb g z b x
@[fun_prop] lemma dec_zL (g q) : Dec (zL g q) := by unfold zL; /-> ⊢ Dec fun x => ∑ z ∈ range 76, ∑ b ∈ range 246, uu g q z b * fb g z b x -/ fun_prop
@[fun_prop] lemma dec_zH (g q) : Dec (zH g q) := by unfold zH; /-> ⊢ Dec fun x => ∑ z ∈ range 76, ∑ b ∈ range 246, (-∑ p ∈ range 26, Yz g (26 + q) p z * CC g p b) * fb g z b x -/ fun_prop
lemma sumLH (f : ℕ → ℝ) : ∑ i ∈ range 246, f i = ∑ i ∈ range 26, f i + ∑ i ∈ range 220, f (26+i) := sum_range_add f 26 220
lemma n26 (i : ℕ) : (26 + i < 26) = False := by simp
lemma m26 {i} (h : i ∈ range 26) : (i < 26) = True := by simpa using h
macro "splitLH" : tactic => `(tactic| simp +contextual only [sumLH, n26, m26, if_true, if_false, Nat.add_sub_cancel_left])
lemma wcs {n} {w : ℕ → ℝ} (h : (∀ q < n, 0 < w q) ∧ ∑ q ∈ range n, 1 / w q ≤ 1) (x : ℕ → ℝ) : (∑ q ∈ range n, x q)^2 ≤ ∑ q ∈ range n, w q * x q ^ 2 := by
  generalize e : ∑ q ∈ range n, x q = s
  --> s : ℝ;  e : ∑ q ∈ range n, x q = s  ⊢ s ^ 2 ≤ ∑ q ∈ range n, w q * x q ^ 2
  have a : ∑ q ∈ range n, 2*s*x q ≤ ∑ q ∈ range n, (w q * x q^2 + s^2 * (1/w q)) := sle fun q l => by
    --> q : ℕ;  l : q < n  ⊢ 2 * s * x q ≤ w q * x q ^ 2 + s ^ 2 * (1 / w q)
    have := h.1 q l; field_simp; /-> this : 0 < w q  ⊢ 2 * s * x q * w q ≤ x q ^ 2 * w q ^ 2 + s ^ 2 -/ linarith only [sq_nonneg (w q * x q - s)]
  rw [sum_add_distrib, ← mul_sum, ← mul_sum, e] at a; grw [h.2] at a; /-> a : 2 * s * s ≤ ∑ x_1 ∈ range n, w x_1 * x x_1 ^ 2 + s ^ 2 * 1 -/ linarith
section
variable [HF] {g : ℕ} (G : g < 4)
include G
lemma dec_FK (k) : Dec (FK g k) := by
  unfold FK; simp only [sum_range]
  --> ⊢ Dec fun x => ∑ i, ∑ i_1, oq g (↑i) (↑i_1) k * g3 (ob g ↑i ↑i_1) (oz g ↑i_1) x
  exact Dec.sum _ fun t => Dec.sum _ fun z => (dec_g (F_ob g G t t.2 z z.2).1 _).mul' (tame_const _)
lemma onsager {n} (x : Fin n → E3) (a : ℝ) (v : ℕ → ℝ) : 2 * ∑ k ∈ range 77, (∑ i, FK g k (x i)) * a * v k ≤ (∑ i, ∑ j, GS 3 (ds (x i) (x j))) * (a*a) + ∑ j ∈ range 77, ∑ k ∈ range 77, OW g j k * (v j * v k) := by
  have A (t) (l : t < 21) : 2 * ∑ i, ∑ z ∈ range 82, a * (∑ k ∈ range 77, v k * oq g t z k) * g3 (ob g t z) (oz g z) (x i) ≤ gc 3 t * (∑ i, ∑ j, a * a * exp (-ge 3 t * ds (x i) (x j))) + (∑ z ∈ range 82, ∑ y ∈ range 82, (∑ k ∈ range 77, v k * oq g t z k) * (∑ k ∈ range 77, v k * oq g t y k) * RK g t z y) / gc 3 t := by
    obtain ⟨-, p, q, -⟩ := F_pos t l
    --> p : 0 < ge 3 t;  q : 0 < gc 3 t
    have T : 0 < ge 3 t ∧ ge 3 t < 2 * ge 3 t := ⟨p, by linarith⟩
    have B {z} (h : z ∈ range 82) := F_ob g G t l z (mem_range.1 h)
    --> B : ∀ {z : ℕ}, z ∈ range 82 → 0 < ob g t z ∧ ob g t z < 2 * ge 3 t
    have K (f h : E3 → ℝ) (a : Dec f) (b : Dec h) : 2 * ip f h ≤ gc 3 t * ip f f + ip h h / gc 3 t := by
      have := ip_nn fun x => gc 3 t * f x - h x
      --> this : 0 ≤ ip (fun x => gc 3 t * f x - h x) fun x => gc 3 t * f x - h x
      iplin at this; rw [ip_comm h f] at this; field_simp; /-> this : 0 ≤ gc 3 t * (gc 3 t * ip f f - ip f h) - (gc 3 t * ip f h - ip h h)  ⊢ 2 * ip f h * gc 3 t ≤ gc 3 t ^ 2 * ip f f + ip h h -/ linarith only [this]
    have := K (fun y => ∑ i, a * ft (ge 3 t) (ge 3 t) (x i) y) (fun y => ∑ z ∈ range 82, (∑ k ∈ range 77, v k * oq g t z k) * ft (ge 3 t) (ob g t z) (oz g z ·) y) (Dec.sum _ fun _ => (dec_ft T _).mul' (tame_const _)) (by simp only [sum_range]; /-> ⊢ Dec fun y => ∑ i, (∑ i_1, v ↑i_1 * oq g t ↑i ↑i_1) * ft (ge 3 t) (ob g t ↑i) (fun x => oz g ↑i ↑x) y -/ exact Dec.sum _ fun z => (dec_ft (B (mem_range.2 z.2)) _).mul' (tame_const _))
    unfold ip at this
    rw [i_bil _ _ _ _ _ _ fun _ _ _ h => ((dec_ft T _).mul (dec_ft (B h) _).tame).int, i_bil _ _ _ _ _ _ fun _ _ _ _ => ((dec_ft T _).mul (dec_ft T _).tame).int, i_bil _ _ _ _ _ _ fun _ i _ h => ((dec_ft (B i) _).mul (dec_ft (B h) _).tame).int] at this
    simp +contextual only [ip_ft T T, fun z (h : z ∈ range 82) => ip_ft T (B h), fun z y (h : z ∈ range 82) (i : y ∈ range 82) => ip_ft (B h) (B i), rk_t p p, fun z (h : z ∈ range 82) => rk_t p (B h).1] at this
    --> this : 2 * ∑ x_1, ∑ x_2 ∈ range 82, (a * ∑ k ∈ range 77, v k * oq g t x_2 k) * rexp (-ob g t x_2 * ds (x x_1) fun x => oz g x_2 ↑x) ≤ gc 3 t * ∑ x_1, ∑ x_2, a * a * rexp (-ge 3 t * ds (x x_1) (x x_2)) + (∑ x ∈ range 82, ∑ x_1 ∈ range 82, ((∑ k ∈ range 77, v k * oq g t x k) * ∑ k ∈ range 77, v k * oq g t x_1 k) * rk (ge 3 t) (ob g t x) (ob g t x_1) (ds (fun x_2 => oz g x ↑x_2) fun x => oz g x_1 ↑x)) / gc 3 t
    exact this
  have := sle A; clear A; revert this; simp only [FK, GS, OW, RQ]; sumlin
lemma OW_le (v : ℕ → ℝ) : ∑ j ∈ range 76, ∑ k ∈ range 76, OW g j k * (v j * v k) ≤ ∑ k ∈ range 76, v k * v k := by
  have a := F_OW g G v; have b := psd_dl 76 v; revert a b; sumlin
lemma FK_sq (x) (v : ℕ → ℝ) : (∑ k ∈ range 76, FK g k x * v k)^2 ≤ w0 * ∑ k ∈ range 76, v k * v k := by
  have := discrim_le_zero (a := w0) (b := -2 * ∑ k ∈ range 76, FK g k x * v k) (c := ∑ k ∈ range 76, v k * v k) fun a => by
    --> a : ℝ  ⊢ 0 ≤ w0 * (a * a) + (-2 * ∑ k ∈ range 76, FK g k x * v k) * a + ∑ k ∈ range 76, v k * v k
    have h := onsager G (n := 1) (fun _ => x) a fun k => if k ∈ range 76 then v k else 0
    --> h : (2 * ∑ k ∈ range 77, (∑ i, FK g k x) * a * if k ∈ range 76 then v k else 0) ≤ (∑ i, ∑ j, GS 3 (ds x x)) * (a * a) + ∑ j ∈ range 77, ∑ k ∈ range 77, OW g j k * ((if j ∈ range 76 then v j else 0) * if k ∈ range 76 then v k else 0)
    simp +contextual only [sum_range_succ _ 76, notMem_range_self, if_true, if_false, Fin.sum_univ_one, show GS 3 (ds x x) = w0 by simp [GS, ds, w0]] at h
    --> h : 2 * (∑ x_1 ∈ range 76, FK g x_1 x * a * v x_1 + FK g 76 x * a * 0) ≤ w0 * (a * a) + (∑ x ∈ range 76, (∑ x_1 ∈ range 76, OW g x x_1 * (v x * v x_1) + OW g x 76 * (v x * 0)) + (∑ x ∈ range 76, OW g 76 x * (0 * v x) + OW g 76 76 * (0 * 0)))
    have b := OW_le G v; revert h b; /-> ⊢ 2 * (∑ x_1 ∈ range 76, FK g x_1 x * a * v x_1 + FK g 76 x * a * 0) ≤ w0 * (a * a) + (∑ x ∈ range 76, (∑ x_1 ∈ range 76, OW g x x_1 * (v x * v x_1) + OW g x 76 * (v x * 0)) + (∑ x ∈ range 76, OW g 76 x * (0 * v x) + OW g 76 76 * (0 * 0))) → ∑ j ∈ range 76, ∑ k ∈ range 76, OW g j k * (v j * v k) ≤ ∑ k ∈ range 76, v k * v k → … -/ sumlin
  --> this : discrim w0 (-2 * ∑ k ∈ range 76, FK g k x * v k) (∑ k ∈ range 76, v k * v k) ≤ 0
  unfold discrim at this; /-> this : (-2 * ∑ k ∈ range 76, FK g k x * v k) ^ 2 - 4 * w0 * ∑ k ∈ range 76, v k * v k ≤ 0 -/ linarith
lemma FK_eq {k} (l : k ∈ range 76) (x) : FK g k x = ∑ z ∈ range 76, QQ g z k * fa g z x := by
  simp only [FK, QQ, sum_mul]; rw [sum_comm, ← sum_cut (m := 76) (by omega) fun z _ h => by simp [oq, mem_range.1 l, h.not_gt]]
  --> ⊢ ∑ i ∈ range 76, ∑ x_1 ∈ range 21, oq g x_1 i k * g3 (ob g x_1 i) (oz g i) x = ∑ z ∈ range 76, ∑ i ∈ range 21, Qt g i z k * fa g z x
  refine sc fun z m => sc fun t n => ?_
  --> z : ℕ;  m : z < 76;  t : ℕ;  n : t < 21
  --> ⊢ oq g t z k * g3 (ob g t z) (oz g z) x = Qt g t z k * fa g z x
  rcases F_Qt g G t n z m k (mem_range.1 l) with h | h <;> simp [oq, ob, fa, m, mem_range.1 l, h, abs_of_pos (F_zid g G z m 0 (by omega)).2.2]
lemma fa_prod {z} (l : z < 76) (d : Fin 3) : |be g z| = ze g d (zid g z d) ∧ oz g z d = zp g d (zid g z d) := by
  obtain ⟨-, a, b⟩ := F_zid g G z l d d.2; /-> a : ze g (↑d) (zid g z ↑d) = be g z;  b : 0 < be g z -/ simp [oz, l, a, b.le]
lemma Fz_eq {z} (l : z ∈ range 76) (a b) : ip (pr g a 3) (fb g z b) = Fz g z a b := by
  have := i_pr g a 3 b 3 (abs_nonneg (be g z)) le_rfl (oz g z) 0 0
  --> this : ∫ (x : E3), pr g a 3 x * pr g b 3 x * g3 |be g z| (oz g z) x * g3 0 0 x * ∏ d, x d ^ 0 ↑d = ∏ d ∈ range 3, BW (cf g d) (idx g a d) (fl 3 d) (idx g b d) (fl 3 d) |be g z| (oz g z d) 0 (0 d) (0 d)
  refine Eq.trans (by simp [ip, fb, fa, mul_assoc, mul_comm (g3 _ _ _)]) (this.trans ?_)
  --> ⊢ ∏ d ∈ range 3, BW (cf g d) (idx g a d) (fl 3 d) (idx g b d) (fl 3 d) |be g z| (oz g z d) 0 (0 d) (0 d) = Fz g z a b
  simp only [Fz, prod_range]; /-> ⊢ ∏ i, BW (cf g ↑i) (idx g a ↑i) (fl 3 ↑i) (idx g b ↑i) (fl 3 ↑i) |be g z| (oz g z ↑i) 0 (0 ↑i) (0 ↑i) = ∏ i, TF g (↑i) (zid g z ↑i) (idx g a ↑i) (idx g b ↑i) -/ exact prod_congr rfl fun d _ => by simp [TF, fa_prod G (mem_range.1 l) d]
lemma O4_ap {z y a b} (Z : z < 76) (Y : y < 76) (A : a < 246) (B : b < 246) : Ap (O4 g (tri z y) (tri a b)) (ip (fb g z a) (fb g y b)) 11 := by
  have K {z y a b} (Z : z < 76) (Y : y < 76) (A : a < 246) (B : b < 246) : Ap (O4f g z y a b) (ip (fb g z a) (fb g y b)) 11 := by
    have E (d : Fin 3) : Ap (TO g d (tri (zid g z d) (zid g y d)) (row g a b d)) (BW (cf g d) (idx g a d) 0 (idx g b d) 0 |be g z| (oz g z d) |be g y| (oz g y d) 0) 1 := by
      obtain ⟨n, m⟩ := F_nz g G d d.2
      --> n : ∀ z < 76, zid g z ↑d < nz g ↑d;  m : ∀ a < 246, idx g a ↑d < nb (cf g ↑d) ∧ idx g a ↑d < 76
      have p := m a A; have q := m b B; have r := F_zid g G z Z d d.2; have s := F_zid g G y Y d d.2; have := n z Z; have := n y Y
      --> p : idx g a ↑d < nb (cf g ↑d) ∧ idx g a ↑d < 76;  q : idx g b ↑d < nb (cf g ↑d) ∧ idx g b ↑d < 76
      --> r : zid g z ↑d < 16 ∧ ze g (↑d) (zid g z ↑d) = be g z ∧ 0 < be g z
      --> s : zid g y ↑d < 16 ∧ ze g (↑d) (zid g y ↑d) = be g y ∧ 0 < be g y;  this✝ : zid g z ↑d < nz g ↑d
      --> this : zid g y ↑d < nz g ↑d
      have h := F_TO g G d d.2 _ (tri_lt r.1 s.1) _ (tri_lt p.2 q.2)
      --> h : TO g (↑d) (tri (zid g z ↑d) (zid g y ↑d)) (tri (idx g a ↑d) (idx g b ↑d)) ≤ 4611686018427387904
      unfold row; rw [TO, if_pos (by rw [(F_tri _ (by omega) _ (by omega)).1, (F_tri _ (by omega) _ (by omega)).1]; omega)] at h ⊢
      --> h : qz (BW (cf g ↑d) (tr1 (tri (idx g a ↑d) (idx g b ↑d))) 0 (tr2 (tri (idx g a ↑d) (idx g b ↑d))) 0 (ze g (↑d) (tr1 (tri (zid g z ↑d) (zid g y ↑d)))) (zp g (↑d) (tr1 (tri (zid g z ↑d) (zid g y ↑d)))) (ze g (↑d) (tr2 (tri (zid g z ↑d) (zid g y ↑d)))) (zp g (↑d) (tr2 (tri (zid g z ↑d) (zid g y ↑d)))) 0) ≤ 4611686018427387904
      --> ⊢ Ap (qz (BW (cf g ↑d) (tr1 (tri (idx g a ↑d) (idx g b ↑d))) 0 (tr2 (tri (idx g a ↑d) (idx g b ↑d))) 0 (ze g (↑d) (tr1 (tri (zid g z ↑d) (zid g y ↑d)))) (zp g (↑d) (tr1 (tri (zid g z ↑d) (zid g y ↑d)))) (ze g (↑d) (tr2 (tri (zid g z ↑d) (zid g y ↑d)))) (zp g (↑d) (tr2 (tri (zid g z ↑d) (zid g y ↑d)))) 0)) … 1
      refine (ap_qz h).to ?_ le_rfl
      --> ⊢ BW (cf g ↑d) … 0 … 0 … … … … 0 = BW (cf g ↑d) (idx g a ↑d) 0 (idx g b ↑d) 0 |be g z| (oz g z ↑d) |be g y| (oz g y ↑d) 0
      rw [BW_tri _ _ (ze g d) (zp g d) (by omega) (by omega) (by omega) (by omega) (r.2.1 ▸ r.2.2.le) (s.2.1 ▸ s.2.2.le)]; /-> ⊢ BW (cf g ↑d) (idx g a ↑d) 0 (idx g b ↑d) 0 (ze g (↑d) (zid g z ↑d)) (zp g (↑d) (zid g z ↑d)) (ze g (↑d) (zid g y ↑d)) (zp g (↑d) (zid g y ↑d)) 0 = … -/ simp only [fa_prod G Z d, fa_prod G Y d]
    refine (((E 0).mul (E 1)).mul (E 2)).to ?_ (by norm_num)
    --> ⊢ BW (cf g ↑0) (idx g a ↑0) 0 (idx g b ↑0) 0 |be g z| (oz g z ↑0) |be g y| (oz g y ↑0) 0 * BW (cf g ↑1) (idx g a ↑1) 0 (idx g b ↑1) 0 |be g z| (oz g z ↑1) |be g y| (oz g y ↑1) 0 * BW (cf g ↑2) (idx g a ↑2) 0 (idx g b ↑2) 0 |be g z| (oz g z ↑2) |be g y| (oz g y ↑2) 0 = ip (fb g z a) (fb g y b)
    have := i_pr g a 3 b 3 (abs_nonneg (be g z)) (abs_nonneg (be g y)) (oz g z) (oz g y) 0
    --> this : ∫ (x : E3), pr g a 3 x * pr g b 3 x * g3 |be g z| (oz g z) x * g3 |be g y| (oz g y) x * ∏ d, x d ^ 0 ↑d = ∏ d ∈ range 3, BW (cf g d) (idx g a d) (fl 3 d) (idx g b d) (fl 3 d) |be g z| (oz g z d) |be g y| (oz g y d) (0 d)
    rw [prod_range, Fin.prod_univ_three] at this
    --> this : … = BW (cf g ↑0) (idx g a ↑0) (fl 3 ↑0) (idx g b ↑0) (fl 3 ↑0) |be g z| (oz g z ↑0) |be g y| (oz g y ↑0) (0 ↑0) * BW (cf g ↑1) (idx g a ↑1) (fl 3 ↑1) (idx g b ↑1) (fl 3 ↑1) |be g z| (oz g z ↑1) |be g y| (oz g y ↑1) (0 ↑1) * BW (cf g ↑2) (idx g a ↑2) (fl 3 ↑2) (idx g b ↑2) (fl 3 ↑2) |be g z| (oz g z ↑2) |be g y| (oz g y ↑2) (0 ↑2)
    refine this.symm.trans (integral_congr_ae (ae_of_all _ fun x => ?_)); simp [fb, fa]; /-> x : E3  ⊢ pr g a 3 x * pr g b 3 x * g3 |be g z| (oz g z) x * g3 |be g y| (oz g y) x = g3 |be g z| (oz g z) x * pr g a 3 x * (g3 |be g y| (oz g y) x * pr g b 3 x) -/ ring
  simp only [O4, F_tri z (by omega) y (by omega), F_tri a (by omega) b (by omega)]
  --> ⊢ Ap (O4f g (max z y) (min z y) (max a b) (min a b)) (ip (fb g z a) (fb g y b)) 11
  refine (K (by omega) (by omega) (by omega) (by omega)).to (integral_congr_ae (ae_of_all _ fun x => ?_)) le_rfl
  --> x : E3
  --> ⊢ (fun x => fb g (max z y) (max a b) x * fb g (min z y) (min a b) x) x = (fun x => fb g z a x * fb g y b x) x
  simp only [fb, max_def, min_def]; /-> ⊢ fa g (if z ≤ y then y else z) x * pr g (if a ≤ b then b else a) 3 x * (fa g (if z ≤ y then z else y) x * pr g (if a ≤ b then a else b) 3 x) = fa g z x * pr g a 3 x * (fa g y x * pr g b 3 x) -/ split_ifs <;> ring
lemma ZZ_ge (v : ℕ → ℝ) : ∑ p ∈ range 26, ∑ q ∈ range 26, v p * v q * ip (zL g p) (zL g q) ≤ ∑ p ∈ range 26, ∑ q ∈ range 26, v p * v q * (ZZ g p q + ∑ a ∈ range 246, fy g a p * fy g a q) := by
  have A {z q a} (Z : z < 76) (Q : q < 26) (A : a < 246) : |Ou g z q a - ∑ y ∈ range 76, Wb z y * ∑ b ∈ range 246, ip (fb g z a) (fb g y b) * uu g q y b| ≤ 0.00000000001 := by
    rw [← sum_cut (m := z+1) Z fun y _ h => by rw [Wb, if_neg (by omega), zero_mul]]
    --> ⊢ |Ou g z q a - ∑ i ∈ range (z + 1), Wb z i * ∑ b ∈ range 246, ip (fb g z a) (fb g i b) * uu g q i b| ≤ 1e-11
    refine (sum_err (e := fun _ => 0.00000000000013) fun y l => ?_).trans (by rw [sum_const, card_range, nsmul_eq_mul]; grw [show z+1 ≤ 76 from Z]; /-> ⊢ ↑76 * 13e-14 ≤ 1e-11 -/ norm_num)
    --> y : ℕ;  l : y < z + 1
    --> ⊢ |wt z y * (2 * Ou1 g (tri z y) a q y) - Wb z y * ∑ b ∈ range 246, ip (fb g z a) (fb g y b) * uu g q y b| ≤ 13e-14
    have h := (ap_mean (n := 246) 256 90071992547409920 (by omega) (by norm_num) (fun b B => (O4_ap G Z (y := y) (by omega) A B).mul (show Ap (uq g q y b) (uu g q y b / 2) 1 from ap_qz (F_uq g G q Q y (by omega) b B))) (by norm_num)).2.2
    --> h : |vl (90071992547409920 + ∑ i ∈ range 246, fm (O4 g (tri z y) (tri a i)) (uq g q y i) / 256) - (∑ i ∈ range 246, ip (fb g z a) (fb g y i) * (uu g q y i / 2)) / ↑256| ≤ (11 + 1 + 4 + ↑256) / 2305843009213693952
    simp only [← mul_div_assoc, ← sum_div, vl, Nat.cast_add, Nat.cast_ofNat, abs_le] at h
    --> h : -((11 + 1 + 4 + 256) / 2305843009213693952) ≤ (90071992547409920 + ↑(∑ i ∈ range 246, …)) / 2305843009213693952 - 1 - (∑ i ∈ range 246, ip (fb g z a) (fb g y i) * uu g q y i) / 2 / 256 ∧ (90071992547409920 + ↑(∑ i ∈ range 246, fm (O4 g (tri z y) (tri a i)) (uq g q y i) / 256)) / 2305843009213693952 - 1 - (∑ i ∈ range 246, ip (fb g z a) (fb g y i) * uu g q y i) / 2 / 256 ≤ (11 + 1 + 4 + 256) / 2305843009213693952
    rw [Wb, if_pos l, Ou1, wt, abs_le]; /-> ⊢ -13e-14 ≤ (if z = y then 1 else 2) * (2 * (↑(∑ b ∈ range 246, fm (O4 g (tri z y) (tri a b)) (uq g q y b) / 256) / 9007199254740992 - 246)) - (if z = y then 1 else 2) * … ∧ (if z = y then 1 else 2) * (2 * (↑(∑ b ∈ range 246, fm (O4 g (tri z y) (tri a b)) (uq g q y b) / 256) / 9007199254740992 - 246)) - (if z = y then 1 else 2) * ∑ b ∈ range 246, ip (fb g z a) (fb g y b) * uu g q y b ≤ 13e-14 -/ split_ifs <;> constructor <;> linarith only [h.1, h.2]
  have a := quad_err 26 v (fun p q => ∑ z ∈ range 76, ∑ a ∈ range 246, uu g p z a * ∑ y ∈ range 76, Wb z y * ∑ b ∈ range 246, ip (fb g z a) (fb g y b) * uu g q y b) (fun p q => ∑ z ∈ range 76, ∑ a ∈ range 246, uu g p z a * Ou g z q a) (2000 * 0.00000000001) fun p P q Q => by
    --> p : ℕ;  P : p < 26;  q : ℕ;  Q : q < 26
    --> ⊢ |∑ z ∈ range 76, ∑ a ∈ range 246, uu g p z a * Ou g z q a - ∑ z ∈ range 76, ∑ a ∈ range 246, uu g p z a * ∑ y ∈ range 76, Wb z y * ∑ b ∈ range 246, ip (fb g z a) (fb g y b) * uu g q y b| ≤ 2000 * 1e-11
    grw [← F_u1 g G p P]; simp only [sum_mul]
    --> ⊢ … ≤ ∑ x ∈ range 76, ∑ i ∈ range 246, |uu g p x i| * 1e-11
    exact sum_err fun z Z => sum_err fun a l => by grw [← mul_sub, abs_mul, A Z Q l]
  --> a : ∑ i ∈ range 26, ∑ j ∈ range 26, (v i * ∑ z ∈ range 76, ∑ a ∈ range 246, uu g i z a * ∑ y ∈ range 76, Wb z y * ∑ b ∈ range 246, ip (fb g z a) (fb g y b) * uu g j y b) * v j ≤ ∑ i ∈ range 26, ∑ j ∈ range 26, (v i * ∑ z ∈ range 76, ∑ a ∈ range 246, uu g i z a * Ou g z j a) * v j + ↑26 * (2000 * 1e-11) * ∑ i ∈ range 26, v i * v i
  have b := sum_wt' 76 (fun z y => ip (fun x => ∑ p ∈ range 26, ∑ a ∈ range 246, v p * uu g p z a * fb g z a x) fun x => ∑ p ∈ range 26, ∑ a ∈ range 246, v p * uu g p y a * fb g y a x) fun _ _ _ _ => ip_comm _ _
  --> b : (∑ i ∈ range 76, ∑ j ∈ range 76, if j < i + 1 then wt i j * ip (fun x => ∑ p ∈ range 26, ∑ a ∈ range 246, v p * uu g p i a * fb g i a x) fun x => ∑ p ∈ range 26, ∑ a ∈ range 246, v p * uu g p j a * fb g j a x else 0) = ∑ i ∈ range 76, ∑ j ∈ range 76, ip (fun x => ∑ p ∈ range 26, ∑ a ∈ range 246, v p * uu g p i a * fb g i a x) fun x => ∑ p ∈ range 26, ∑ a ∈ range 246, v p * uu g p j a * fb g j a x
  simp only [← ite_zero_mul, ← Wb.eq_1] at b
  --> b : (∑ x ∈ range 76, ∑ x_1 ∈ range 76, Wb x x_1 * ip (fun x_2 => ∑ p ∈ range 26, ∑ a ∈ range 246, v p * uu g p x a * fb g x a x_2) fun x => ∑ p ∈ range 26, ∑ a ∈ range 246, v p * uu g p x_1 a * fb g x_1 a x) = …
  have c := psd_dl 26 v; have d : 0 ≤ ∑ p ∈ range 26, v p ^ 2 := by positivity
  --> c : ∑ i ∈ range 26, ∑ j ∈ range 26, dl i j * (v i * v j) = ∑ i ∈ range 26, v i * v i
  clear A; revert a b c d; unfold zL ZZ; iplin; simp only [Nat.cast_ofNat]; sumlin
lemma zeta {f} (d : Dec f) (v : ℕ → ℝ) : ∑ p ∈ range 246, ∑ q ∈ range 246, fy g p q * (ip (ph g p) f * v q) ≤ ip (fun x => ∑ k ∈ range 76, ∑ p ∈ range 246, ∑ q ∈ range 246, Yf g k p q * v q * (FK g k x * ph g p x)) f + ipR g f f / 20
    + 10 * ∑ p ∈ range 26, ∑ q ∈ range 26, ZZ g p q * (v p * v q) + 10 * w0 * ∑ q ∈ range 26, iy g q * ∑ k ∈ range 76, (∑ x ∈ range 220, yv g (26+x) q k * v (26+x))^2 := by
  have e (x) : ∑ k ∈ range 76, ∑ p ∈ range 246, ∑ q ∈ range 246, Yf g k p q * v q * (FK g k x * ph g p x) = ∑ q ∈ range 26, v q * zL g q x + ∑ q ∈ range 220, v (26+q) * zH g q x := by
    simp +contextual only [FK_eq G, zL, zH, uu, Yz, Yf, fb, ph]; splitLH; sumring
  have L (p q) (l : q ∈ range 26) : ip (ph g p) (zL g q) = fy g p q := by
    unfold ph zL; iplin; simp +contextual only [Fz_eq G, fy, fz, m26 l, if_true]; /-> ⊢ ∑ x ∈ range 76, ∑ x_1 ∈ range 246, uu g q x x_1 * ∑ x_2 ∈ range 246, CC g p x_2 * Fz g x x_2 x_1 = ∑ x ∈ range 246, CC g p x * ∑ z ∈ range 76, ∑ b ∈ range 246, uu g q z b * Fz g z x b -/ sumring
  have H (p q) : ip (ph g p) (zH g q) = fy g p (26+q) := by
    unfold ph zH; iplin; simp +contextual only [Fz_eq G, fy, fz, FL, n26, if_false]; /-> ⊢ ∑ x ∈ range 76, ∑ x_1 ∈ range 246, (-∑ p ∈ range 26, Yz g (26 + q) p x * CC g p x_1) * ∑ x_2 ∈ range 246, CC g p x_2 * Fz g x x_2 x_1 = ∑ x ∈ range 246, CC g p x * -∑ p ∈ range 26, ∑ z ∈ range 76, Yz g (26 + q) p z * ∑ b ∈ range 246, CC g p b * Fz g z x b -/ sumring
  have B (u) (e : Dec u) : 0 ≤ ipR g u f + ipR g f f / 40 + 10 * ipR g u u := by
    have := bessel G (f := fun x => f x + 20 * u x) (by fun_prop)
    --> this : 0 ≤ ipR g (fun x => f x + 20 * u x) fun x => f x + 20 * u x
    revert this; unfold ipR; iplin; rw [ip_comm f u]; /-> ⊢ 0 ≤ ip f f + 20 * ip u f + 20 * (ip u f + 20 * ip u u) - ∑ x ∈ range 246, (ip (ph g x) f + 20 * ip (ph g x) u) * (ip (ph g x) f + 20 * ip (ph g x) u) → 0 ≤ ip u f - ∑ p ∈ range 246, ip (ph g p) u * ip (ph g p) f + (ip f f - ∑ p ∈ range 246, ip (ph g p) f * ip (ph g p) f) / 40 + 10 * (ip u u - ∑ p ∈ range 246, ip (ph g p) u * ip (ph g p) u) -/ sumlin
  have a := B (fun x => ∑ q ∈ range 26, v q * zL g q x) (by fun_prop)
  --> a : 0 ≤ ipR g (fun x => ∑ q ∈ range 26, v q * zL g q x) f + ipR g f f / 40 + 10 * ipR g (fun x => ∑ q ∈ range 26, v q * zL g q x) fun x => ∑ q ∈ range 26, v q * zL g q x
  have b := B (fun x => ∑ q ∈ range 220, v (26+q) * zH g q x) (by fun_prop)
  --> b : 0 ≤ ipR g (fun x => ∑ q ∈ range 220, v (26 + q) * zH g q x) f + ipR g f f / 40 + 10 * ipR g (fun x => ∑ q ∈ range 220, v (26 + q) * zH g q x) fun x => ∑ q ∈ range 220, v (26 + q) * zH g q x
  have c : ipR g (fun x => ∑ q ∈ range 220, v (26+q) * zH g q x) (fun x => ∑ q ∈ range 220, v (26+q) * zH g q x) ≤ ∫ y, ∑ q ∈ range 26, iy g q * (w0 * ∑ k ∈ range 76, (∑ x ∈ range 220, yv g (26+x) q k * v (26+x))^2) * (ph g q y * ph g q y) := by
    refine (sub_le_self _ (sum_nonneg fun _ _ => mul_self_nonneg _)).trans (i_mono fun y => ?_)
    --> y : E3  ⊢ … y * (fun x => …) y ≤ …
    have : ∑ q ∈ range 220, v (26+q) * zH g q y = -∑ q ∈ range 26, (∑ k ∈ range 76, FK g k y * ∑ x ∈ range 220, yv g (26+x) q k * v (26+x)) * ph g q y := by
      simp +contextual only [FK_eq G, zH, Yz, fb, ph]; /-> ⊢ ∑ q ∈ range 220, v (26 + q) * ∑ z ∈ range 76, ∑ b ∈ range 246, (-∑ p ∈ range 26, (∑ k ∈ range 76, QQ g z k * yv g (26 + q) p k) * CC g p b) * (fa g z y * pr g b 3 y) = -∑ q ∈ range 26, (∑ x ∈ range 76, (∑ z ∈ range 76, QQ g z x * fa g z y) * ∑ x_1 ∈ range 220, yv g (26 + x_1) q x * v (26 + x_1)) * ∑ b ∈ range 246, CC g q b * pr g b 3 y -/ sumring
    dsimp only; rw [this, ← sq, neg_sq]; refine (wcs (F_iy g G) _).trans (sle fun q l => ?_)
    --> q : ℕ;  l : q < 26
    --> ⊢ iy g q * ((∑ k ∈ range 76, FK g k y * ∑ x ∈ range 220, yv g (26 + x) q k * v (26 + x)) * ph g q y) ^ 2 ≤ …
    have := (F_iy g G).1 q l
    --> this : 0 < iy g q
    grw [mul_pow, FK_sq G]; /-> ⊢ iy g q * ((w0 * ∑ k ∈ range 76, … * ∑ x ∈ range 220, yv g (26 + x) q k * v (26 + x)) * ph g q y ^ 2) ≤ iy g q * (w0 * ∑ k ∈ range 76, (∑ x ∈ range 220, yv g (26 + x) q k * v (26 + x)) ^ 2) * (ph g q y * ph g q y) -/ simp only [sq, mul_assoc, le_refl]
  ilin at c; rw [sc (n := 26) fun q l => by rw [← ip, ph_ph G (by omega) (by omega), dl, if_pos rfl]] at c
  --> c : … ≤ ∑ i ∈ range 26, iy g i * (w0 * ∑ k ∈ range 76, (∑ x ∈ range 220, yv g (26 + x) i k * v (26 + x)) ^ 2) * 1
  grw [c] at b; have z := ZZ_ge G v
  --> b : 0 ≤ … + 10 * ∑ i ∈ range 26, iy g i * (w0 * ∑ k ∈ range 76, (∑ x ∈ range 220, yv g (26 + x) i k * v (26 + x)) ^ 2) * 1
  --> z : ∑ p ∈ range 26, ∑ q ∈ range 26, v p * v q * ip (zL g p) (zL g q) ≤ ∑ p ∈ range 26, ∑ q ∈ range 26, v p * v q * (ZZ g p q + ∑ a ∈ range 246, fy g a p * fy g a q)
  simp only [e]; rw [sc fun p _ => sumLH _]; clear c e B
  --> ⊢ ∑ i ∈ range 246, (∑ i_1 ∈ range 26, fy g i i_1 * (ip (ph g i) f * v i_1) + ∑ i_1 ∈ range 220, fy g i (26 + i_1) * (ip (ph g i) f * v (26 + i_1))) ≤ ip (fun x => ∑ q ∈ range 26, v q * zL g q x + ∑ q ∈ range 220, v (26 + q) * zH g q x) f + ipR g f f / 20 + … + …
  generalize ipR g f f = R at *; revert a b z; unfold ipR; iplin; simp +contextual only [L, H]; /-> R : ℝ  ⊢ (long) -/ sumlin
end

end
section
/-! ## Positivity conditions on the reduced density matrices -/
lemma cr_adj' {n} (u s) (f : FV n) (g) : ⟪g, cr u s f⟫ = ⟪an u s g, f⟫ := by rw [real_inner_comm, cr_adj, real_inner_comm]
def hin {n} (x y : FV n) := ⟪x, y⟫ / 2
lemma hin_eq {n} (x y : FV n) : ⟪x, y⟫ = hin x y + hin y x := by unfold hin; /-> ⊢ ⟪x, y⟫ = ⟪x, y⟫ / 2 + ⟪y, x⟫ / 2 -/ linarith [real_inner_comm x y]
macro "car" "[" h:Lean.Parser.Tactic.simpLemma,* "]" : tactic => `(tactic| (simp only [Fintype.sum_bool, cr_adj, cr_adj', an_cr, map_add, map_sub, map_neg, map_smul, inner_add_left, inner_add_right, inner_sub_left, inner_sub_right, inner_neg_left, inner_neg_right, real_inner_smul_left, real_inner_smul_right, if_true, if_false, Bool.false_eq_true, Bool.true_eq_false, mul_zero, zero_mul, mul_one, $h,*] <;> (try simp only [hin_eq, ip_comm]) <;> ring1))
macro "inlin" : tactic => `(tactic| simp only [inner_add_left, inner_add_right, inner_sub_left, inner_sub_right, real_inner_smul_left, real_inner_smul_right, inner_sum, sum_inner])
section
variable {m : ℕ} (f : FV (m+1+1+1))
def ga (p q : DF) := ∑ s, ⟪an p s f, an q s f⟫
def Ga (p q r u : DF) := ∑ s, ∑ t, ⟪an q t (an p s f), an u t (an r s f)⟫
def ta (p q r : DF) (s : Bool) := ∑ t, cr p t (an r t (an q s f))
def tb (p q r : DF) (s : Bool) := ∑ t, cr q s (cr r t (an p t f))
lemma ga_sym (p q) : ga f p q = ga f q p := by car [ga]
lemma Ga_sym (p q r s) : Ga f p q r s = Ga f r s p q := by car [Ga]
lemma Ga_swap (p q r s) : Ga f p q r s = Ga f q p s r := by car [Ga, an_an p q, an_an r s]
lemma k1 (a p q r) : ∑ s, ⟪an a s f, ta f p q r s⟫ = Ga f a p q r := by car [Ga, ta]
lemma k2 (a p q r) : ∑ s, ⟪cr a s f, tb f p q r s⟫ = 2 * ip a.f q.f * ga f p r - ip a.f r.f * ga f p q - Ga f a p q r := by car [ga, Ga, tb, an_an a p, an_an q r]
lemma k3 (a b) : ∑ s, ⟪cr a s f, cr b s f⟫ = 2 * ip a.f b.f * ⟪f, f⟫ - ga f a b := by car [ga]
lemma k4 (p q r a b c) : ∑ s, (⟪ta f p q r s, ta f a b c s⟫ + ⟪tb f p q r s, tb f a b c s⟫) = ip p.f a.f * Ga f q r b c + (2 * ip q.f b.f * ip r.f c.f - ip q.f c.f * ip r.f b.f) * ga f p a
    - ip r.f c.f * Ga f p b a q + 2 * ip q.f b.f * Ga f p c r a - ip r.f b.f * Ga f p c q a - ip q.f c.f * Ga f a r b p := by
  car [ga, Ga, ta, tb, an_an p b, an_an p c, an_an b c, an_an a q, an_an a r, an_an q r]
lemma kG (p q a b) : ⟪∑ s, cr q s (an p s f), ∑ s, cr b s (an a s f)⟫ = ip q.f b.f * ga f p a + Ga f p b q a := by car [ga, Ga, an_an a q]
lemma kX (p q a b) : ∑ s, ∑ t, ⟪cr q s (an p t f), cr b s (an a t f)⟫ = 2 * ip q.f b.f * ga f p a - Ga f p b a q := by car [ga, Ga]
lemma kQ (p q a b) : ∑ s, ∑ t, ⟪cr p s (cr q t f), cr a s (cr b t f)⟫ = (4 * ip p.f a.f * ip q.f b.f - 2 * ip p.f b.f * ip q.f a.f) * ⟪f, f⟫ - 2 * ip p.f a.f * ga f q b - 2 * ip q.f b.f * ga f p a + ip p.f b.f * ga f q a + ip q.f a.f * ga f p b + Ga f p q a b := by
  car [ga, Ga, an_an p q, an_an a b]
lemma cr_sq {n} (q : DF) (h : ip q.f q.f = 1) (s) (v : FV (n+1)) : ⟪cr q s v, cr q s v⟫ + ⟪an q s v, an q s v⟫ = ⟪v, v⟫ := by car [h]
lemma nn {n} (v : FV n) : 0 ≤ ⟪v, v⟫ := real_inner_self_nonneg
lemma Ga_le (p q) (h : ip q.f q.f = 1) : Ga f p q p q ≤ 2 * ga f p p := by
  have a (s t) := (le_add_of_nonneg_left (nn _)).trans_eq (cr_sq q h t (an p s f))
  --> a : ∀ (s t : Bool), ⟪(an q t) ((an p s) f), (an q t) ((an p s) f)⟫ ≤ ⟪(an p s) f, (an p s) f⟫
  unfold Ga ga; grw [sum_le_sum fun s _ => sum_le_sum fun t _ => a s t]; simp only [Fintype.sum_bool]; /-> ⊢ ⟪(an p true) f, (an p true) f⟫ + ⟪(an p true) f, (an p true) f⟫ + (⟪(an p false) f, (an p false) f⟫ + ⟪(an p false) f, (an p false) f⟫) ≤ 2 * (⟪(an p true) f, (an p true) f⟫ + ⟪(an p false) f, (an p false) f⟫) -/ linarith
lemma Ga_sq (p q r u) : Ga f p q r u ^ 2 ≤ Ga f p q p q * Ga f r u r u := by
  have := discrim_le_zero (a := Ga f p q p q) (b := 2 * Ga f p q r u) (c := Ga f r u r u) fun x =>
    (sum_nonneg (s := univ) fun s _ => sum_nonneg (s := univ) fun t _ => nn (x • an q t (an p s f) + an u t (an r s f))).trans_eq (by car [Ga])
  --> this : discrim (Ga f p q p q) (2 * Ga f p q r u) (Ga f r u r u) ≤ 0
  unfold discrim at this; /-> this : (2 * Ga f p q r u) ^ 2 - 4 * Ga f p q p q * Ga f r u r u ≤ 0 -/ linarith

def dd' (p q : ℕ) (x : ℝ) := if p = q then x else 0
lemma dd1 (p q x y) : dd' p q x * y = dd' p q (x*y) := by simp [dd']
lemma dd2 (p q x y) : y * dd' p q x = dd' p q (y*x) := by simp [dd']
lemma dd3 (p q n) (x : ℕ → ℝ) : ∑ i ∈ range n, dd' p q (x i) = dd' p q (∑ i ∈ range n, x i) := by simp [dd']
lemma dd4 (p n) (x : ℕ → ℝ) (h : p ∈ range n) : ∑ i ∈ range n, dd' p i (x i) = x p := by simp [dd', h]
lemma dd5 (p n) (x : ℕ → ℝ) (h : p ∈ range n) : ∑ i ∈ range n, dd' i p (x i) = x p := by simp [dd', h]
def ON (M : ℕ) (U : ℕ → DF) := ∀ p q, p ∈ range M → q ∈ range M → ip (U p).f (U q).f = dd' p q 1
macro "contract" "[" h:Lean.Parser.Tactic.simpLemma,* "]" : tactic => `(tactic| ((sumx); simp +contextual only [dd1, dd2, dd3, dd4, dd5, $h,*]))
variable {M N : ℕ} {U L : ℕ → DF}
def Gq (M N : ℕ) (U L : ℕ → DF) (z y : ℕ → ℕ → ℝ) := ∑ p ∈ range M, ∑ a ∈ range M, ∑ q ∈ range N, (z p q * y a q * ga f (U p) (U a) + ∑ b ∈ range N, z p q * y a b * Ga f (U p) (L b) (L q) (U a))
def Xf (M N : ℕ) (U L : ℕ → DF) (z : ℕ → ℕ → ℝ) := ∑ p ∈ range M, ∑ a ∈ range M, ∑ q ∈ range N, (2 * z p q * z a q * ga f (U p) (U a) - ∑ b ∈ range N, z p q * z a b * Ga f (U p) (L b) (U a) (L q))
def Nq (M N : ℕ) (U : ℕ → DF) (w : ℕ → ℝ) (z : ℕ → ℕ → ℝ) := ∑ p ∈ range M, ∑ a ∈ range M, ∑ q ∈ range N, w q * z p q * z a q * ga f (U p) (U a)
def Ev (M N : ℕ) (U L : ℕ → DF) (z : ℕ → ℕ → ℝ) (s t : Bool) := ∑ q ∈ range N, ∑ p ∈ range M, z p q • cr (L q) s (an (U p) t f)
lemma Ev_tr (z) : ∑ s, Ev f M N U L z s s = ∑ q ∈ range N, ∑ p ∈ range M, z p q • ∑ s, cr (L q) s (an (U p) s f) := by simp only [Ev, Fintype.sum_bool, smul_add, sum_add_distrib]
lemma Gq_eq (h : ON N L) (z y) : ⟪∑ s, Ev f M N U L z s s, ∑ s, Ev f M N U L y s s⟫ = Gq f M N U L z y := by
  simp only [Ev_tr, Gq, inner_sum (range _), sum_inner (range _), real_inner_smul_left, real_inner_smul_right, kG]; contract [h _ _]; sumring
lemma Xf_eq (h : ON N L) (z) : ∑ s, ∑ t, ⟪Ev f M N U L z s t, Ev f M N U L z s t⟫ = Xf f M N U L z := by
  trans ∑ p ∈ range M, ∑ a ∈ range M, ∑ q ∈ range N, ∑ b ∈ range N, z p q * z a b * ∑ s, ∑ t, ⟪cr (L q) s (an (U p) t f), cr (L b) s (an (U a) t f)⟫
  --> ⊢ … = ∑ p ∈ range M, ∑ a ∈ range M, ∑ q ∈ range N, ∑ b ∈ range N, z p q * z a b * ∑ s, ∑ t, ⟪cr (L q) s ((an (U p) t) f), cr (L b) s ((an (U a) t) f)⟫
  · unfold Ev; inlin; /-> ⊢ ∑ x, ∑ x_1, ∑ x_2 ∈ range N, ∑ x_3 ∈ range M, ∑ x_4 ∈ range N, ∑ x_5 ∈ range M, z x_3 x_2 * (z x_5 x_4 * ⟪cr (L x_4) x ((an (U x_5) x_1) f), cr (L x_2) x ((an (U x_3) x_1) f)⟫) = … -/ sumring
  --> ⊢ ∑ p ∈ range M, ∑ a ∈ range M, ∑ q ∈ range N, ∑ b ∈ range N, z p q * z a b * ∑ s, ∑ t, ⟪cr (L q) s ((an (U p) t) f), cr (L b) s ((an (U a) t) f)⟫ = Xf f M N U L z
  simp only [kX, Xf]; contract [h _ _]; sumring
lemma Ev_one (z) : ⟪∑ s, Ev f M N U L z s s, f⟫ = ∑ q ∈ range N, ∑ p ∈ range M, z p q * ga f (U p) (L q) := by
  rw [Ev_tr]; inlin; /-> ⊢ ∑ x ∈ range N, ∑ x_1 ∈ range M, z x_1 x * ∑ i, ⟪cr (L x) i ((an (U x_1) i) f), f⟫ = … -/ simp only [cr_adj, ga]
lemma condA (h : ON N L) (z) (a : ℝ) : 0 ≤ Gq f N N L L z z + 2 * a * (∑ q ∈ range N, ∑ p ∈ range N, z p q * ga f (L p) (L q)) + a * a * ⟪f, f⟫ := by
  have := nn (∑ s, Ev f N N L L z s s + a • f)
  --> this : 0 ≤ ⟪∑ s, Ev f N N L L z s s + a • f, ∑ s, Ev f N N L L z s s + a • f⟫
  simp only [real_inner_add_add_self, real_inner_smul_left, real_inner_smul_right, Gq_eq f h, Ev_one] at this; /-> this : 0 ≤ Gq f N N L L z z + 2 * (a * ∑ q ∈ range N, ∑ p ∈ range N, z p q * ga f (L p) (L q)) + a * (a * ⟪f, f⟫) -/ linarith
lemma condB (h : ON N L) (z) : 0 ≤ Xf f N N L L z - Gq f N N L L z z / 2 := by
  rw [← Gq_eq f h, ← Xf_eq f h]; generalize Ev f N N L L z = e
  --> e : Bool → Bool → FV (m + 2 + 1)  ⊢ 0 ≤ ∑ s, ∑ t, ⟪e s t, e s t⟫ - ⟪∑ s, e s s, ∑ s, e s s⟫ / 2
  have := nn (e true true - e false false)
  --> this : 0 ≤ ⟪e true true - e false false, e true true - e false false⟫
  simp only [Fintype.sum_bool, real_inner_add_add_self, real_inner_sub_sub_self] at *; /-> this : 0 ≤ ⟪e true true, e true true⟫ - 2 * ⟪e true true, e false false⟫ + ⟪e false false, e false false⟫  ⊢ 0 ≤ ⟪e true true, e true true⟫ + ⟪e true false, e true false⟫ + (⟪e false true, e false true⟫ + ⟪e false false, e false false⟫) - (⟪e true true, e true true⟫ + 2 * ⟪e true true, e false false⟫ + ⟪e false false, e false false⟫) / 2 -/ linarith [nn (e true false), nn (e false true)]
lemma condQ (h : ON N L) (z : ℕ → ℕ → ℝ) : 0 ≤ ∑ p ∈ range N, ∑ q ∈ range N, z p q * ((4 * z p q - 2 * z q p) * ⟪f, f⟫ + ∑ a ∈ range N, ((z a p - 2 * z p a) * ga f (L q) (L a) + (z q a - 2 * z a q) * ga f (L p) (L a) + ∑ b ∈ range N, z a b * Ga f (L p) (L q) (L a) (L b))) := by
  refine (sum_nonneg (s := univ) fun s _ => sum_nonneg (s := univ) fun t _ => nn (∑ p ∈ range N, ∑ q ∈ range N, z p q • cr (L p) s (cr (L q) t f))).trans_eq ?_
  --> ⊢ ∑ i, ∑ i_1, ⟪∑ p ∈ range N, ∑ q ∈ range N, z p q • cr (L p) i (cr (L q) i_1 f), ∑ p ∈ range N, ∑ q ∈ range N, z p q • cr (L p) i (cr (L q) i_1 f)⟫ = …
  trans ∑ p ∈ range N, ∑ q ∈ range N, ∑ a ∈ range N, ∑ b ∈ range N, z p q * z a b * ∑ s, ∑ t, ⟪cr (L p) s (cr (L q) t f), cr (L a) s (cr (L b) t f)⟫
  --> ⊢ … = ∑ p ∈ range N, ∑ q ∈ range N, ∑ a ∈ range N, ∑ b ∈ range N, z p q * z a b * ∑ s, ∑ t, ⟪cr (L p) s (cr (L q) t f), cr (L a) s (cr (L b) t f)⟫
  · inlin; /-> ⊢ ∑ x, ∑ x_1, ∑ x_2 ∈ range N, ∑ x_3 ∈ range N, ∑ x_4 ∈ range N, ∑ x_5 ∈ range N, z x_2 x_3 * (z x_4 x_5 * ⟪cr (L x_4) x (cr (L x_5) x_1 f), cr (L x_2) x (cr (L x_3) x_1 f)⟫) = … -/ sumring
  --> ⊢ ∑ p ∈ range N, ∑ q ∈ range N, ∑ a ∈ range N, ∑ b ∈ range N, z p q * z a b * ∑ s, ∑ t, ⟪cr (L p) s (cr (L q) t f), cr (L a) s (cr (L b) t f)⟫ = …
  simp only [kQ]; contract [h _ _]; sumring
lemma Ev_le (h : ON N L) {w : ℕ → ℝ} (W : (∀ q < N, 0 < w q) ∧ ∑ q ∈ range N, 1 / w q ≤ 1) (z) (s : Bool → Bool) : ∑ t, ⟪Ev f M N U L z (s t) t, Ev f M N U L z (s t) t⟫ ≤ Nq f M N U w z := by
  trans ∑ t, ∑ q ∈ range N, w q * ⟪∑ p ∈ range M, z p q • an (U p) t f, ∑ p ∈ range M, z p q • an (U p) t f⟫
  swap; unfold Nq ga; inlin; apply le_of_eq; /-> ⊢ ∑ x, ∑ x_1 ∈ range N, w x_1 * ∑ x_2 ∈ range M, ∑ x_3 ∈ range M, z x_2 x_1 * (z x_3 x_1 * ⟪(an (U x_3) x) f, (an (U x_2) x) f⟫) = ∑ p ∈ range M, ∑ a ∈ range M, ∑ q ∈ range N, w q * z p q * z a q * ∑ s, ⟪(an (U p) s) f, (an (U a) s) f⟫ -/ sumring
  --> ⊢ … ≤ ∑ t, ∑ q ∈ range N, w q * ⟪∑ p ∈ range M, z p q • (an (U p) t) f, ∑ p ∈ range M, z p q • (an (U p) t) f⟫
  refine sum_le_sum fun t _ => ?_
  --> t : Bool;  x✝ : t ∈ univ
  --> ⊢ ⟪Ev f M N U L z (s t) t, Ev f M N U L z (s t) t⟫ ≤ ∑ q ∈ range N, w q * ⟪∑ p ∈ range M, z p q • (an (U p) t) f, ∑ p ∈ range M, z p q • (an (U p) t) f⟫
  rw [real_inner_self_eq_norm_sq, Ev]; grw [norm_sum_le, wcs W]
  --> ⊢ ∑ q ∈ range N, w q * ‖∑ p ∈ range M, z p q • cr (L q) (s t) ((an (U p) t) f)‖ ^ 2 ≤ …
  refine sle fun q l => mul_le_mul_of_nonneg_left ?_ (W.1 q l).le
  --> q : ℕ;  l : q < N
  --> ⊢ ‖∑ p ∈ range M, z p q • cr (L q) (s t) ((an (U p) t) f)‖ ^ 2 ≤ ⟪∑ p ∈ range M, z p q • (an (U p) t) f, ∑ p ∈ range M, z p q • (an (U p) t) f⟫
  have a (x y : FV (m+1+1)) (s) : ⟪cr (L q) s x, cr (L q) s y⟫ = ⟪x, y⟫ - ⟪an (L q) s x, an (L q) s y⟫ := by car [h q q (mem_range.2 l) (mem_range.2 l), dd']
  have := nn (∑ p ∈ range M, z p q • an (L q) (s t) (an (U p) t f))
  --> this : 0 ≤ ⟪∑ p ∈ range M, z p q • (an (L q) (s t)) ((an (U p) t) f), ∑ p ∈ range M, z p q • (an (L q) (s t)) ((an (U p) t) f)⟫
  rw [← real_inner_self_eq_norm_sq]; revert this; inlin; simp only [a]; /-> ⊢ 0 ≤ ∑ x ∈ range M, ∑ x_1 ∈ range M, z x q * (z x_1 q * ⟪(an (L q) (s t)) ((an (U x_1) t) f), (an (L q) (s t)) ((an (U x) t) f)⟫) → ∑ x ∈ range M, ∑ x_1 ∈ range M, z x q * (z x_1 q * (⟪(an (U x_1) t) f, (an (U x) t) f⟫ - ⟪(an (L q) (s t)) ((an (U x_1) t) f), (an (L q) (s t)) ((an (U x) t) f)⟫)) ≤ ∑ x ∈ range M, ∑ x_1 ∈ range M, z x q * (z x_1 q * ⟪(an (U x_1) t) f, (an (U x) t) f⟫) -/ sumlin
lemma condN (h : ON N L) {w : ℕ → ℝ} (W : (∀ q < N, 0 < w q) ∧ ∑ q ∈ range N, 1 / w q ≤ 1) (M U z y) :
    Xf f M N U L z - 2 * Gq f M N U L z y + 2 * Gq f M N U L y y ≤ Nq f M N U w z + 2 * Nq f M N U w (fun p q => z p q - y p q) + 2 * Nq f M N U w y := by
  grw [← Ev_le f h W z not, ← Ev_le f h W _ id, ← Ev_le f h W _ id]
  --> ⊢ … ≤ ∑ t, ⟪Ev f M N U L z (!t) t, Ev f M N U L z (!t) t⟫ + 2 * ∑ t, ⟪Ev f M N U L (fun p q => z p q - y p q) (id t) t, Ev f M N U L (fun p q => z p q - y p q) (id t) t⟫ + 2 * ∑ t, ⟪Ev f M N U L y (id t) t, Ev f M N U L y (id t) t⟫
  have e (s t) : Ev f M N U L (fun p q => z p q - y p q) s t = Ev f M N U L z s t - Ev f M N U L y s t := by simp only [Ev, sub_smul, sum_sub_distrib]
  simp only [← Gq_eq f h, ← Xf_eq f h, e]; generalize Ev f M N U L z = a; generalize Ev f M N U L y = b
  --> a b : Bool → Bool → FV (m + 2 + 1)
  --> ⊢ ∑ s, ∑ t, ⟪a s t, a s t⟫ - 2 * ⟪∑ s, a s s, ∑ s, b s s⟫ + 2 * ⟪∑ s, b s s, ∑ s, b s s⟫ ≤ ∑ t, ⟪a (!t) t, a (!t) t⟫ + 2 * ∑ x, ⟪a (id x) x - b (id x) x, a (id x) x - b (id x) x⟫ + 2 * ∑ t, ⟪b (id t) t, b (id t) t⟫
  rw [← sub_nonneg]
  --> ⊢ 0 ≤ … - (∑ s, ∑ t, ⟪a s t, a s t⟫ - 2 * ⟪∑ s, a s s, ∑ s, b s s⟫ + 2 * ⟪∑ s, b s s, ∑ s, b s s⟫)
  exact (sum_nonneg (s := univ) fun s _ => nn (a s s - b s s + b (!s) (!s))).trans_eq (by car [id, Bool.not_true, Bool.not_false])
lemma condT (h : ON N L) (i : ON M U) (t : ℕ → ℕ → ℕ → ℝ) (K) (V : ℕ → DF) (e k : ℕ → ℝ) :
    0 ≤ ∑ a ∈ range K, e a * (∑ b ∈ range K, e b * ga f (V a) (V b) + 2 * ∑ p ∈ range M, ∑ q ∈ range N, ∑ r ∈ range N, t p q r * Ga f (V a) (U p) (L q) (L r))
    + ∑ a ∈ range N, k a * (2 * k a * ⟪f, f⟫ - ∑ b ∈ range N, k b * ga f (L a) (L b) + ∑ p ∈ range M, ∑ q ∈ range N, ((4 * t p a q - 2 * t p q a) * ga f (U p) (L q) - 2 * ∑ r ∈ range N, t p q r * Ga f (L a) (U p) (L q) (L r)))
    + ∑ p ∈ range M, ∑ q ∈ range N, ∑ r ∈ range N, t p q r * (∑ b ∈ range N, ∑ c ∈ range N, t p b c * Ga f (L q) (L r) (L b) (L c) + ∑ a ∈ range M, ((2 * t a q r - t a r q) * ga f (U p) (U a)
      + ∑ b ∈ range N, (2 * t a q b * Ga f (U p) (L b) (L r) (U a) - t a b r * Ga f (U p) (L b) (U a) (L q) - 2 * t a r b * Ga f (U p) (L b) (L q) (U a)))) := by
  refine (sum_nonneg (s := univ) fun s _ => add_nonneg (nn (∑ a ∈ range K, e a • an (V a) s f + ∑ p ∈ range M, ∑ q ∈ range N, ∑ r ∈ range N, t p q r • ta f (U p) (L q) (L r) s)) (nn (∑ a ∈ range N, k a • cr (L a) s f + ∑ p ∈ range M, ∑ q ∈ range N, ∑ r ∈ range N, t p q r • tb f (U p) (L q) (L r) s))).trans_eq ?_
  trans ∑ a ∈ range K, ∑ b ∈ range K, e a * e b * ga f (V a) (V b) + (∑ a ∈ range N, ∑ b ∈ range N, k a * k b * ∑ s, ⟪cr (L a) s f, cr (L b) s f⟫) + ∑ p ∈ range M, ∑ q ∈ range N, ∑ r ∈ range N, t p q r * (2 * (∑ a ∈ range K, e a * ∑ s, ⟪an (V a) s f, ta f (U p) (L q) (L r) s⟫) + 2 * (∑ a ∈ range N, k a * ∑ s, ⟪cr (L a) s f, tb f (U p) (L q) (L r) s⟫) + ∑ a ∈ range M, ∑ b ∈ range N, ∑ c ∈ range N, t a b c * ∑ s, (⟪ta f (U p) (L q) (L r) s, ta f (U a) (L b) (L c) s⟫ + ⟪tb f (U p) (L q) (L r) s, tb f (U a) (L b) (L c) s⟫))
  · simp only [real_inner_add_add_self, ga]; inlin; sumring
  simp only [k1, k2, k3, k4]; contract [h _ _, i _ _]; sumring
lemma comm_F (u : DF) (z : ℕ → ℕ → ℝ) (h : ∀ p < N, ∀ q < N, z p q = -z q p) : ⟪mulF u f, ∑ s, Ev f N N L L z s s⟫ = ∑ q ∈ range N, ∑ p ∈ range N, z p q * ga f (u.mul (L q)) (L p) := by
  have e (x y : FV (m+1+1)) : ⟪mulF u x, y⟫ = ⟪mulF u y, x⟫ := congrArg (· / _) (integral_congr_ae (ae_of_all _ fun _ => by simp only [ev_mulF]; /-> x y : FV (m + 1 + 1);  x✝ : Cf (m + 1 + 1)  ⊢ (∑ i, u.f (x✝ i).1) * ev x x✝ * ev y x✝ = (∑ i, u.f (x✝ i).1) * ev y x✝ * ev x x✝ -/ ring))
  have a : ∑ p ∈ range N, ∑ q ∈ range N, ∑ s, z p q * ⟪mulF u (an (L q) s f), an (L p) s f⟫ = ∑ p ∈ range N, ∑ q ∈ range N, ∑ s, -z q p * ⟪mulF u (an (L p) s f), an (L q) s f⟫ := sc fun p a => sc fun q b => sum_congr rfl fun _ _ => by rw [e, h p a q b]
  rw [Ev_tr]; inlin; simp only [cr_adj', an_mulF, inner_add_left, ga]; revert a; /-> ⊢ ∑ p ∈ range N, ∑ q ∈ range N, ∑ s, z p q * ⟪mulF u ((an (L q) s) f), (an (L p) s) f⟫ = ∑ p ∈ range N, ∑ q ∈ range N, ∑ s, -z q p * ⟪mulF u ((an (L p) s) f), (an (L q) s) f⟫ → ∑ x ∈ range N, ∑ x_1 ∈ range N, z x_1 x * ∑ x_2, (⟪(an (u.mul (L x)) x_2) f, (an (L x_1) x_2) f⟫ + ⟪mulF u ((an (L x) x_2) f), (an (L x_1) x_2) f⟫) = ∑ q ∈ range N, ∑ p ∈ range N, z p q * ∑ s, ⟪(an (u.mul (L q)) s) f, (an (L p) s) f⟫ -/ sumlin
end

end
section
/-! ## The sum-of-squares certificate -/
def phD (g p : ℕ) : DF := ⟨ph g p, dec_ph g p⟩
lemma Cor_eq (g n i j) : Cor g n i j = ∑ s ∈ range (2*n), Wv g i s * Wv g j s := by
  have e (b : ℕ) : (2*b+1)/2 = b := by omega
  rw [Cor, sdot, sum_blk]
  --> ⊢ (if wc i % 2 = wc j % 2 then ws g i * ws g j * (∑ k ∈ range n, sv (WW g i k) * sv (WW g j k) + ↑n * 18014398509481984 - ↑n * 18014398509481984) else 0) = ∑ b ∈ range n, ∑ i_1 ∈ range 2, Wv g i (2 * b + i_1) * Wv g j (2 * b + i_1)
  rcases (wc i).mod_two_eq_zero_or_one with x | x <;> rcases (wc j).mod_two_eq_zero_or_one with y | y <;> simp [Wv, sum_range_succ, x, y, e] <;> sumring
lemma YY_eq [HF] (g a b) {q r} (Q : q ∈ range 26) (R : r ∈ range 26) : YY g a b q r = ∑ k ∈ range 76, yv g a q k * yv g b r k := by
  rw [mem_range] at Q R
  --> Q : q < 26;  R : r < 26
  simp only [YY, YN, YT, F_tri q (by omega) r (by omega), yv]; split_ifs with h
  --> h : q < r
  --> ⊢ ↑(∑ x ∈ range 76, sm (yq g b (max q r) x) (yq g a (min q r) x)) / 18014398509481984 - 76 = ∑ k ∈ range 76, sv (yq g a q k) / 134217728 * (sv (yq g b r k) / 134217728)
  · rw [sdot, max_eq_right h.le, min_eq_left h.le]; push_cast; /-> ⊢ (∑ k ∈ range 76, sv (yq g b r k) * sv (yq g a q k) + 76 * 18014398509481984) / 18014398509481984 - 76 = … -/ sumring
  --> h : ¬q < r
  --> ⊢ ↑(∑ x ∈ range 76, sm (yq g a (max q r) x) (yq g b (min q r) x)) / 18014398509481984 - 76 = ∑ k ∈ range 76, sv (yq g a q k) / 134217728 * (sv (yq g b r k) / 134217728)
  rw [sdot, max_eq_left (by omega), min_eq_right (by omega)]; push_cast; /-> ⊢ (∑ k ∈ range 76, sv (yq g a q k) * sv (yq g b r k) + 76 * 18014398509481984) / 18014398509481984 - 76 = … -/ sumring
lemma dl_dd (p q) : dl p q = dd' p q 1 := rfl
section
variable {m : ℕ} (f : FV (m+1+1+1)) (g : ℕ)
def γ (p q : ℕ) := ga f (phD g p) (phD g q)
def Γ (p q r s : ℕ) := Ga f (phD g p) (phD g q) (phD g r) (phD g s)
def Yv (k : ℕ) := ∑ s, Ev f 246 246 (phD g) (phD g) (fun q p => Yf g k p q) s s
lemma γ_sym : ∃ u : ℕ → ℕ → ℝ, ∀ p q, γ f g p q = u p q + u q p := ⟨fun p q => γ f g p q / 2, fun p q => by unfold γ; /-> ⊢ ga f (phD g p) (phD g q) = (fun p q => ga f (phD g p) (phD g q) / 2) p q + (fun p q => ga f (phD g p) (phD g q) / 2) q p -/ linarith [ga_sym f (phD g p) (phD g q)]⟩
lemma Γ_sym : ∃ u : ℕ → ℕ → ℕ → ℕ → ℝ, ∀ p q r s, Γ f g p q r s = u p q r s + u q p s r + u r s p q + u s r q p := ⟨fun p q r s => Γ f g p q r s / 4, fun p q r s => by
  --> ⊢ Γ f g p q r s = (fun p q r s => Γ f g p q r s / 4) p q r s + (fun p q r s => Γ f g p q r s / 4) q p s r + (fun p q r s => Γ f g p q r s / 4) r s p q + (fun p q r s => Γ f g p q r s / 4) s r q p
  have a (p q r s) : Γ f g p q r s = Γ f g r s p q := Ga_sym f _ _ _ _
  have b (p q r s) : Γ f g p q r s = Γ f g q p s r := Ga_swap f _ _ _ _
  linarith [a p q r s, b p q r s, b r s p q]⟩
def Cons := ∑ p ∈ range 246, ∑ q ∈ range 246, (ht g p q + dl p q / 20 + fy g p q) * γ f g p q - 10 * ∑ p ∈ range 26, ∑ q ∈ range 26, ZZ g p q * γ f g p q - 10 * w0 * ∑ q ∈ range 26, ∑ k ∈ range 76, ∑ x ∈ range 220, ∑ y ∈ range 220, iy g q * yv g (26+x) q k * yv g (26+y) q k * γ f g (26+x) (26+y)
end
lemma dec_an {n} (f : FV (n+1)) (s) {u} (d : Dec u) : Dec fun l => ip u (sl f s l) := by simpa only [ev_an] using show Dec fun l => ev (an ⟨u, d⟩ s f) l from dec_ev _
def nsl {n} (f : FV (n+1)) (s l) := ip (sl f s l) (sl f s l)
@[fun_prop] lemma dec_nsl {n} (f : FV (n+1)) (s) : Dec (nsl f s) := dec_ipsl f s
lemma ph_sl {n} (f : FV (n+1)) (g p s l) : ip (ph g p) (sl f s l) = ev (an (phD g p) s f) l := (ev_an (phD g p) s f l).symm
section
variable [HF] {g : ℕ} (G : g < 4) {m : ℕ} (f : FV (m+1+1+1))
include G
lemma number {n} (f : FV (n+1)) : ∑ p ∈ range 246, ∑ s, ⟪an (phD g p) s f, an (phD g p) s f⟫ ≤ (n+1) * ⟪f, f⟫ := by
  apply le_of_mul_le_mul_left _ (show (0:ℝ) < n.factorial by positivity)
  --> ⊢ ↑n.factorial * … ≤ ↑n.factorial * ((↑n + 1) * ⟪f, f⟫)
  rw [← i_sl, sum_comm]; simp only [mul_sum, ← inner_ev]; refine sum_le_sum fun s _ => ?_
  --> s : Bool;  x✝ : s ∈ univ
  --> ⊢ ∑ x ∈ range 246, ∫ (x_1 : Cf n), ev ((an (phD g x) s) f) x_1 * ev ((an (phD g x) s) f) x_1 ≤ ∫ (l : Cf n), ip (sl f s l) (sl f s l)
  rw [← i_sum _ fun _ => by fun_prop]
  --> ⊢ ∫ (x : Cf n), ∑ i ∈ range 246, ev ((an (phD g i) s) f) x * ev ((an (phD g i) s) f) x ≤ …
  exact i_mono (g := nsl f s) fun l => by simpa only [ipR, ph_sl, sub_nonneg, nsl] using bessel G (dec_sl f s l)
lemma trace (M : m = 15) : ∑ p ∈ range 246, ∑ q ∈ range 246, Γ f g p q p q ≤ 306 * ⟪f, f⟫ := by
  have a := number G f
  --> a : ∑ p ∈ range 246, ∑ s, ⟪(an (phD g p) s) f, (an (phD g p) s) f⟫ ≤ (↑(m + 2) + 1) * ⟪f, f⟫
  have b := sle (n := 246) fun p _ => sum_le_sum (s := univ) fun s _ => number G (an (phD g p) s f)
  --> b : ∑ i ∈ range 246, ∑ i_1, ∑ p ∈ range 246, ∑ s, ⟪(an (phD g p) s) ((an (phD g i) i_1) f), (an (phD g p) s) ((an (phD g i) i_1) f)⟫ ≤ ∑ i ∈ range 246, ∑ i_1, (↑(m + 1) + 1) * ⟪(an (phD g i) i_1) f, (an (phD g i) i_1) f⟫
  rify at M; push_cast [M] at a b; revert a b; unfold Γ Ga; /-> M : ↑m = 15  ⊢ (long) -/ sumlin
lemma traceL (M : m = 15) : ∑ p ∈ range 26, ∑ q ∈ range 26, Γ f g p q p q ≤ 306 * ⟪f, f⟫ := by
  have n (p q) : 0 ≤ Γ f g p q p q := by unfold Γ Ga; /-> ⊢ 0 ≤ ∑ s, ∑ t, ⟪(an (phD g q) t) ((an (phD g p) s) f), (an (phD g q) t) ((an (phD g p) s) f)⟫ -/ exact sum_nonneg fun _ _ => sum_nonneg fun _ _ => nn _
  grw [← trace G f M, ← sum_product', ← sum_product']
  --> ⊢ ∑ x ∈ range 26 ×ˢ range 26, Γ f g x.1 x.2 x.1 x.2 ≤ ∑ x ∈ range 246 ×ˢ range 246, Γ f g x.1 x.2 x.1 x.2
  exact sum_le_sum_of_subset_of_nonneg (by gcongr <;> omega) fun _ _ _ => n _ _
lemma resid (M : m = 15) : ∑ q ∈ range 26, ∑ r ∈ range 26, ∑ a ∈ range 246, ∑ b ∈ range 246, (Ge g a b q r - GX g a b q r) * Γ f g a b q r ≤ rho g * (306 * ⟪f, f⟫) := by
  have n (p q) : 0 ≤ Γ f g p q p q := by unfold Γ Ga; exact sum_nonneg fun _ _ => sum_nonneg fun _ _ => nn _
  have := nn f
  --> this : 0 ≤ ⟪f, f⟫
  have a : ∑ q ∈ range 26, ∑ r ∈ range 26, ∑ a ∈ range 246, ∑ b ∈ range 246, (Ge g a b q r - GX g a b q r)^2 ≤ ∑ q ∈ range 26, ∑ r ∈ range 26, res g q r := sle fun q Q => sle fun r R => sle fun a A => sle fun b B => by
    --> q : ℕ;  Q : q < 26;  r : ℕ;  R : r < 26;  a : ℕ;  A : a < 246;  b : ℕ;  B : b < 246
    --> ⊢ (Ge g a b q r - GX g a b q r) ^ 2 ≤ (|Gt g a b q r - Ge g a b q r| + 1e-9) ^ 2
    rw [← sq_abs, abs_sub_comm]; gcongr; /-> ⊢ |GX g a b q r - Ge g a b q r| ≤ |Gt g a b q r - Ge g a b q r| + 1e-9 -/ grw [abs_sub_le _ (Gt g a b q r), GX_ap G A B Q R, add_comm]
  have b : √(∑ q ∈ range 26, ∑ r ∈ range 26, ∑ a ∈ range 246, ∑ b ∈ range 246, Γ f g a b q r^2) ≤ 306 * ⟪f, f⟫ := by
    refine sqrt_le_iff.2 ⟨by positivity, le_trans ?_ ((mul_le_mul (traceL G f M) (trace G f M) (sum_nonneg fun _ _ => sum_nonneg fun _ _ => n _ _) (by positivity)).trans_eq (sq _).symm)⟩
    --> ⊢ ∑ q ∈ range 26, … ≤ (∑ p ∈ range 26, ∑ q ∈ range 26, Γ f g p q p q) * ∑ p ∈ range 246, ∑ q ∈ range 246, Γ f g p q p q
    simp only [sum_mul]; simp only [mul_sum]
    --> ⊢ … ≤ ∑ x ∈ range 26, ∑ x_1 ∈ range 26, ∑ x_2 ∈ range 246, ∑ i ∈ range 246, Γ f g x x_1 x x_1 * Γ f g x_2 i x_2 i
    exact sle fun q Q => sle fun r R => sle fun a A => sle fun b B => (Ga_sq f _ _ _ _).trans_eq (mul_comm _ _)
  refine le_trans ?_ (mul_le_mul (sqrt_le_sqrt a) b (sqrt_nonneg _) (sqrt_nonneg _))
  --> ⊢ … ≤ √(∑ q ∈ range 26, ∑ r ∈ range 26, ∑ a ∈ range 246, ∑ b ∈ range 246, (Ge g a b q r - GX g a b q r) ^ 2) * √(∑ q ∈ range 26, ∑ r ∈ range 26, ∑ a ∈ range 246, ∑ b ∈ range 246, Γ f g a b q r ^ 2)
  simp only [← sum_product']; /-> ⊢ ∑ x ∈ range 26 ×ˢ range 26 ×ˢ range 246 ×ˢ range 246, (Ge g x.2.2.1 x.2.2.2 x.1 x.2.1 - GX g x.2.2.1 x.2.2.2 x.1 x.2.1) * Γ f g x.2.2.1 x.2.2.2 x.1 x.2.1 ≤ √(∑ x ∈ range 26 ×ˢ range 26 ×ˢ range 246 ×ˢ range 246, (Ge g x.2.2.1 x.2.2.2 x.1 x.2.1 - GX g x.2.2.1 x.2.2.2 x.1 x.2.1) ^ 2) * √(∑ x ∈ range 26 ×ˢ range 26 ×ˢ range 246 ×ˢ range 246, Γ f g x.2.2.1 x.2.2.2 x.1 x.2.1 ^ 2) -/ exact Real.sum_mul_le_sqrt_mul_sqrt _ _ _
lemma onB : ON 246 (phD g) := fun p q a b => ph_ph G (mem_range.1 a) (mem_range.1 b)
lemma onL : ON 26 (phD g) := fun p q a b => by rw [mem_range] at a b; /-> a : p < 26;  b : q < 26  ⊢ ip (phD g p).f (phD g q).f = dd' p q 1 -/ exact ph_ph G (by omega) (by omega)
lemma onH : ON 220 (fun x => phD g (26+x)) := fun p q a b => by rw [mem_range] at a b; /-> a : p < 220;  b : q < 220  ⊢ ip ((fun x => phD g (26 + x)) p).f ((fun x => phD g (26 + x)) q).f = dd' p q 1 -/ exact (ph_ph G (by omega) (by omega)).trans (by simp [dl, dd'])
lemma yv_anti {p q k} (P : p < 26) (Q : q < 26) (K : k < 76) : yv g p q k = -yv g q p k := by rw [yv, F_yq g G p P q Q k K, yv, neg_div]
lemma Y_le : ∑ k ∈ range 76, ⟪Yv f g k, Yv f g k⟫ ≤ ∑ q ∈ range 26, ∑ r ∈ range 26, (∑ a ∈ range 246, YY g a a q r * γ f g q r - 2 * ∑ a ∈ range 246, ∑ b ∈ range 246, YY g a b q r * Γ f g a b q r + ∑ a ∈ range 26, ∑ b ∈ range 26, YY g a b q r * Γ f g a b q r)
    + ∑ q ∈ range 26, ∑ x ∈ range 220, (∑ y ∈ range 220, (4 * iy g q - 1) * YY g (26+x) (26+y) q q * γ f g (26+x) (26+y) + 2 * ∑ p ∈ range 26, YY g (26+x) p q q * γ f g (26+x) p) := by
  obtain ⟨u, hu⟩ := γ_sym f g; obtain ⟨U, hU⟩ := Γ_sym f g
  --> u : ℕ → ℕ → ℝ;  hu : ∀ (p q : ℕ), γ f g p q = u p q + u q p;  U : ℕ → ℕ → ℕ → ℕ → ℝ
  --> hU : ∀ (p q r s : ℕ), Γ f g p q r s = U p q r s + U q p s r + U r s p q + U s r q p
  obtain ⟨y, hy⟩ : ∃ y : ℕ → ℕ → ℕ → ℝ, ∀ p q k, p ∈ range 26 → q ∈ range 26 → k ∈ range 76 → yv g p q k = y p q k - y q p k := ⟨fun p q k => yv g p q k / 2, fun p q k a b c => by
    --> p q k : ℕ;  a : p ∈ range 26;  b : q ∈ range 26;  c : k ∈ range 76
    --> ⊢ yv g p q k = (fun p q k => yv g p q k / 2) p q k - (fun p q k => yv g p q k / 2) q p k
    rw [mem_range] at a b c; /-> a : p < 26;  b : q < 26;  c : k < 76 -/ linarith [yv_anti G a b c]⟩
  have a := sle (n := 76) fun k _ => condN f (onL G) (F_iy g G) 220 (fun x => phD g (26+x)) (fun _ _ => 0) fun x q => yv g (26+x) q k
  refine le_by a ?_; clear a; simp only [Yv, Gq_eq f (onB G)]; simp +contextual (maxSteps := 10000000) only [Gq, Xf, Nq, ← γ.eq_1, ← Γ.eq_1, YY_eq, Yf]; simp +contextual (maxSteps := 10000000) only [sumLH, n26, m26, if_true, if_false, Nat.add_sub_cancel_left]
  simp +contextual (maxSteps := 10000000) only [hy, hu, hU, zero_sub]; sumy; canon_sums; ring1
lemma sos (M : m = 15) : -(R0 g + 306 * (rho g + |sT g|)) * ⟪f, f⟫ ≤ Cons f g + ∑ q ∈ range 26, ∑ r ∈ range 26, ∑ a ∈ range 246, ∑ b ∈ range 246, GX g a b q r * Γ f g a b q r - (∑ p ∈ range 26, ∑ q ∈ range 26, ∑ r ∈ range 26, ∑ s ∈ range 26, Gm g p q r s * Γ f g p q r s) / 2 - (∑ k ∈ range 76, ⟪Yv f g k, Yv f g k⟫) / 2 := by
  have L := onL G
  --> L : ON 26 (phD g)
  have a1 := sum_nonneg (s := range 294) fun s _ => condT f L L (fun p q r => Wv g (it p q r) s) 246 (phD g) (fun a => if a < 26 then Wv g (ie a) s else Wv g (iF (a-26)) s) fun a => Wv g (ik a) s
  have a2 := sum_nonneg (s := range 220) fun s _ => condT f L (onH G) (fun p q r => Wv g (ih p q r) s) 1 (fun _ => phD g (26+s)) (fun _ => DD g s) fun _ => 0
  have a3 := sle (n := 220) fun s _ => sle fun r R => condN f L (F_iw g G r R) 220 (fun x => phD g (26+x)) (fun p q => Wv g (ih p q r) s) fun p q => Wv g (ih p r q) s
  have a4 := sum_nonneg (s := range 64) fun i _ => add_nonneg (add_nonneg (condA f L (sA g · · i) (sa g i)) (condB f L (sB g · · i))) (condQ f L (sQ g · · i))
  have a5 := Y_le G f; have a6 := resid G f M
  --> a6 : ∑ q ∈ range 26, ∑ r ∈ range 26, ∑ a ∈ range 246, ∑ b ∈ range 246, (Ge g a b q r - GX g a b q r) * Γ f g a b q r ≤ rho g * (306 * ⟪f, f⟫)
  have a7 := sle (n := 26) fun p _ => sle (n := 26) fun q l => mul_le_mul_of_nonneg_left (Ga_le f (phD g p) (phD g q) ((ph_ph G (by omega) (by omega)).trans (if_pos rfl))) (abs_nonneg (sN g p q))
  --> a7 : ∑ i ∈ range 26, ∑ i_1 ∈ range 26, |sN g i i_1| * Ga f (phD g i) (phD g i_1) (phD g i) (phD g i_1) ≤ ∑ i ∈ range 26, ∑ i_1 ∈ range 26, |sN g i i_1| * (2 * ga f (phD g i) (phD g i))
  have P {n k} {A} (h : psd n A) (v : ℕ → FV k) : 0 ≤ ∑ i ∈ range n, ∑ j ∈ range n, A i j * ⟪v i, v j⟫ := by
    have : 0 ≤ ∫ x, ∑ i ∈ range n, ∑ j ∈ range n, A i j * (ev (v i) x * ev (v j) x) := integral_nonneg fun x => (h fun i => ev (v i) x).trans_eq (by sumring)
    ilin at this; simp only [inner_ev, mul_left_comm (A _ _), ← mul_sum] at this
    --> this : 0 ≤ ↑k.factorial * ∑ i ∈ range n, ∑ i_1 ∈ range n, A i i_1 * ⟪v i, v i_1⟫
    exact nonneg_of_mul_nonneg_right this (by positivity)
  have a8 : 0 ≤ ∑ p ∈ range 246, ∑ q ∈ range 246, R1 g p q * γ f g p q := (sum_nonneg (s := univ) fun s _ => P (F_R1 g G) fun p => an (phD g p) s f).trans_eq (by unfold γ ga; /-> ⊢ ∑ i, ∑ i_1 ∈ range 246, ∑ j ∈ range 246, R1 g i_1 j * ⟪(an (phD g i_1) i) f, (an (phD g j) i) f⟫ = ∑ p ∈ range 246, ∑ q ∈ range 246, R1 g p q * ∑ s, ⟪(an (phD g p) s) f, (an (phD g q) s) f⟫ -/ sumring)
  have a9 : 0 ≤ ∑ p ∈ range 26, ∑ q ∈ range 26, ∑ r ∈ range 26, ∑ s ∈ range 26, R2s g p q r s * Γ f g p q r s := (sum_nonneg (s := univ) fun s _ => sum_nonneg (s := univ) fun t _ => P (F_R2 g G) fun p => an (phD g (p%26)) t (an (phD g (p/26)) s f)).trans_eq (by
    --> ⊢ ∑ i, ∑ i_1, ∑ i_2 ∈ range 676, ∑ j ∈ range 676, R2s g (i_2 / 26) (i_2 % 26) (j / 26) (j % 26) * ⟪(an (phD g (i_2 % 26)) i_1) ((an (phD g (i_2 / 26)) i) f), (an (phD g (j % 26)) i_1) ((an (phD g (j / 26)) i) f)⟫ = ∑ p ∈ range 26, ∑ q ∈ range 26, ∑ r ∈ range 26, ∑ s ∈ range 26, R2s g p q r s * Γ f g p q r s
    have e (b) {i} (l : i ∈ range 26) : (26*b+i)/26 = b ∧ (26*b+i)%26 = i := by rw [mem_range] at l; /-> l : i < 26 -/ omega
    simp +contextual only [show ∀ f : ℕ → ℝ, ∑ i ∈ range 676, f i = _ from sum_blk 26 26, e, Γ, Ga]; /-> ⊢ ∑ x, ∑ x_1, ∑ x_2 ∈ range 26, ∑ x_3 ∈ range 26, ∑ x_4 ∈ range 26, ∑ x_5 ∈ range 26, R2s g x_2 x_3 x_4 x_5 * ⟪(an (phD g x_3) x_1) ((an (phD g x_2) x) f), (an (phD g x_5) x_1) ((an (phD g x_4) x) f)⟫ = ∑ p ∈ range 26, ∑ q ∈ range 26, ∑ r ∈ range 26, ∑ s ∈ range 26, R2s g p q r s * ∑ s_1, ∑ t, ⟪(an (phD g q) t) ((an (phD g p) s_1) f), (an (phD g s) t) ((an (phD g r) s_1) f)⟫ -/ sumring)
  obtain ⟨u, hu⟩ := γ_sym f g; obtain ⟨U, hU⟩ := Γ_sym f g
  --> u : ℕ → ℕ → ℝ;  hu : ∀ (p q : ℕ), γ f g p q = u p q + u q p;  U : ℕ → ℕ → ℕ → ℕ → ℝ
  --> hU : ∀ (p q r s : ℕ), Γ f g p q r s = U p q r s + U q p s r + U r s p q + U s r q p
  have b1 := (sum_dl2 26 fun p s => (∑ q ∈ range 26, 2 * |sN g p q|) * γ f g p s).ge
  --> b1 : ∑ i ∈ range 26, (∑ q ∈ range 26, 2 * |sN g i q|) * γ f g i i ≤ ∑ i ∈ range 26, ∑ j ∈ range 26, dl i j * ((∑ q ∈ range 26, 2 * |sN g i q|) * γ f g i j)
  have b2 := (sum_dl2 220 fun x y => DD g x * DD g x * γ f g (26+x) (26+y)).ge
  --> b2 : ∑ i ∈ range 220, DD g i * DD g i * γ f g (26 + i) (26 + i) ≤ ∑ i ∈ range 220, ∑ j ∈ range 220, dl i j * (DD g i * DD g i * γ f g (26 + i) (26 + j))
  have b3 : ∑ p ∈ range 26, ∑ r ∈ range 26, dl p r * ∑ q ∈ range 26, ∑ s ∈ range 26, dl q s * (((|sN g p q| + |sN g q p|) / 2 + |sT g|) * Γ f g p q r s) ≤ ∑ p ∈ range 26, ∑ q ∈ range 26, ((|sN g p q| + |sN g q p|) / 2 + |sT g|) * Γ f g p q p q := by simp only [sum_dl2, le_refl]
  have b4 := mul_le_mul_of_nonneg_left (traceL G f M) (abs_nonneg (sT g))
  --> b4 : |sT g| * ∑ p ∈ range 26, ∑ q ∈ range 26, Γ f g p q p q ≤ |sT g| * (306 * ⟪f, f⟫)
  have W := sum_wt' 220 (fun x y => RHH g x y * γ f g (26+x) (26+y)) fun x _ y _ => by
    --> x : ℕ;  x✝¹ : x < 220;  y : ℕ;  x✝ : y < 220
    --> ⊢ RHH g x y * γ f g (26 + x) (26 + y) = RHH g y x * γ f g (26 + y) (26 + x)
    by_cases e : x = y; /-> e : x = y -/ rw [e]
    --> e : ¬x = y
    rw [hu, hu, add_comm (u _ _)]; congr 1
    --> ⊢ RHH g x y = RHH g y x
    simp +contextual (maxSteps := 10000000) only [RHH, Cor_eq, YY_eq, dl, e, Ne.symm e, if_false]; sumring
  --> W : (∑ i ∈ range 220, ∑ j ∈ range 220, if j < i + 1 then wt i j * (RHH g i j * γ f g (26 + i) (26 + j)) else 0) = ∑ i ∈ range 220, ∑ j ∈ range 220, RHH g i j * γ f g (26 + i) (26 + j)
  simp only [← mul_assoc, ← ite_zero_mul _ _ (γ f g _ _)] at W
  --> W : ∑ x ∈ range 220, ∑ x_1 ∈ range 220, (if x_1 < x + 1 then wt x x_1 * RHH g x x_1 else 0) * γ f g (26 + x) (26 + x_1) = …
  refine le_by (add_le_add W.ge <| add_le_add a1 <| add_le_add a2 <| add_le_add a3 <| add_le_add a4 <| add_le_add (div_le_div_of_nonneg_right a5 zero_le_two) <| add_le_add a6 <| add_le_add a7 <| add_le_add a8 <| add_le_add a9 <| add_le_add b1 <| add_le_add b2 <| add_le_add b3 b4) ?_
  clear a1 a2 a3 a4 a5 a6 a7 a8 a9 b1 b2 b3 b4

  simp only [Cons, R1, RS, Ge, Gq, Xf, Nq, ← γ.eq_1, ← Γ.eq_1, sum_range_one]; simp +contextual (maxSteps := 10000000) only [sumLH, n26, m26, if_true, if_false, Nat.add_sub_cancel_left]
  clear W
  simp only [R2s, R2, RLL, RHH, R0, Gl, Gh, Cor_eq, Nat.reduceMul, sumLH]
  have X : ∑ q ∈ range 26, ∑ k ∈ range 76, ∑ x ∈ range 220, ∑ y ∈ range 220, iy g q * yv g (26+x) q k * yv g (26+y) q k * γ f g (26+x) (26+y) = ∑ q ∈ range 26, ∑ x ∈ range 220, ∑ y ∈ range 220, iy g q * YY g (26+x) (26+y) q q * γ f g (26+x) (26+y) := by simp +contextual only [YY_eq]; /-> ⊢ … = ∑ x ∈ range 26, ∑ x_1 ∈ range 220, ∑ x_2 ∈ range 220, (iy g x * ∑ k ∈ range 76, yv g (26 + x_1) x k * yv g (26 + x_2) x k) * γ f g (26 + x_1) (26 + x_2) -/ sumring
  rw [X]; clear X
  simp (maxSteps := 10000000) only [hu, hU]; sumy; canon_sums; ring1
end

end
section
/-! ## Integrating the one- and two-electron inequalities over the other electrons -/
lemma ev_sum {n} {ι : Type} (s : Finset ι) (v : ι → FV n) (x) : ev (∑ i ∈ s, v i) x = ∑ i ∈ s, ev (v i) x :=
  map_sum (AddMonoidHom.mk' (ev · x) fun _ _ => rfl) v s
section
variable [HF] {g : ℕ} (G : g < 4) {m : ℕ} (f : FV (m+1+1+1))
def FD (k : ℕ) : DF := ⟨FK g k, dec_FK G k⟩
include G
lemma Yf_anti {k} (K : k < 76) (p q) : Yf g k p q = -Yf g k q p := by
  unfold Yf; split_ifs with a b; exact yv_anti G b a K; /-> a : q < 26;  b : ¬p < 26  ⊢ yv g p q k = - -yv g p q k -/ all_goals simp
lemma int_one {K : Cf (m+1+1+1) → ℝ} (d : Dec K) (D : ∀ s l, D1 (sl f s l)) (e : ∀ s l y, K (cns (y, s) l) = ∑ d, pd d (sl f s l) y * pd d (sl f s l) y) :
    (m+1+1).factorial * (Cons f g - ∑ k ∈ range 76, ⟪mulF (FD G k) f, Yv f g k⟫) ≤ ∫ x, 0.499952 * K x + (0.3 - Uf g (x 0).1) * (ev f x * ev f x) := by
  have A : Dec fun x => 0.499952 * K x + (0.3 - Uf g (x 0).1) * (ev f x * ev f x) := (d.mul' (tame_const _)).add (Dec.mul' (by fun_prop) ((tame_const _).sub (((tame_Uf g).fst (W := Bool)).ev 0)))
  rw [i_cons A, sc fun k K => by rw [Yv, comm_F f _ _ fun p _ q _ => Yf_anti G K _ _]]
  --> ⊢ ↑(m + 1 + 1).factorial * (Cons f g - ∑ i ∈ range 76, ∑ q ∈ range 246, ∑ p ∈ range 246, Yf g i q p * ga f ((FD G i).mul (phD g q)) (phD g p)) ≤ ∑ s, ∫ (l : Cf (m + 2)) (y : E3), 0.499952 * K (cns (y, s) l) + (0.3 - Uf g (cns (y, s) l 0).1) * (ev f (cns (y, s) l) * ev f (cns (y, s) l))
  obtain ⟨a, ha⟩ : ∃ a : DF → ℕ → Bool → Cf (m+1+1) → ℝ, ∀ u q s l, a u q s l = ev (an u s f) l * ev (an (phD g q) s f) l := ⟨_, fun _ _ _ _ => rfl⟩
  have da (u q s) : Dec (a u q s) := by rw [funext (ha u q s)]; /-> ⊢ Dec fun x => ev ((an u s) f) x * ev ((an (phD g q) s) f) x -/ fun_prop
  trans ∑ s, ∫ l, ∑ p ∈ range 246, ∑ q ∈ range 246, (ht g p q + dl p q / 20 + fy g p q) * a (phD g p) q s l - 10 * ∑ p ∈ range 26, ∑ q ∈ range 26, ZZ g p q * a (phD g p) q s l - 10 * w0 * ∑ q ∈ range 26, ∑ k ∈ range 76, ∑ x ∈ range 220, ∑ y ∈ range 220, iy g q * yv g (26+x) q k * yv g (26+y) q k * a (phD g (26+x)) (26+y) s l - ∑ k ∈ range 76, ∑ p ∈ range 246, ∑ q ∈ range 246, Yf g k p q * a ((FD G k).mul (phD g p)) q s l
  · ilin; simp only [ha, inner_ev, Cons, γ, ga]; apply le_of_eq; sumring
  refine sum_le_sum fun s _ => i_mono (fun l => ?_) (by fun_prop) (A.cons s).part
  --> s : Bool;  x✝ : s ∈ univ;  l : Cf (m + 1 + 1)  ⊢ (long)
  have b := one_body G (D s l); have c := zeta G (dec_sl f s l) fun p => ip (ph g p) (sl f s l)
  --> b : ∑ p ∈ range 246, ∑ q ∈ range 246, ht g p q * (ip (ph g p) (sl f s l) * ip (ph g q) (sl f s l)) + ∫ (x : E3), Uf g x * (sl f s l x * sl f s l x) ≤ Kf (sl f s l) (sl f s l)
  --> ⊢ (long)
  have i := psd_dl 246 fun p => ip (ph g p) (sl f s l)
  --> i : ∑ i ∈ range 246, ∑ j ∈ range 246, dl i j * (ip (ph g i) (sl f s l) * ip (ph g j) (sl f s l)) = ∑ i ∈ range 246, ip (ph g i) (sl f s l) * ip (ph g i) (sl f s l)
  --> ⊢ (long)
  have j := D s l; have k := dec_FK G
  --> j : D1 (sl f s l);  k : ∀ (k : ℕ), Dec (FK g k)  ⊢ (long)
  simp only [ha, ev_an, phD, FD, DF.mul, e, cons0, ← sl.eq_1, sub_mul, Fin.sum_univ_three]; ilin
  iplin at c; revert b c i; simp only [Kf, ipR, Fin.sum_univ_three, ← ip.eq_1]; sumlin
lemma int_two : (m+1).factorial * (2 * ∑ q ∈ range 26, ∑ r ∈ range 26, ∑ a ∈ range 246, ∑ b ∈ range 246, GX g a b q r * Γ f g a b q r - ∑ p ∈ range 26, ∑ q ∈ range 26, ∑ r ∈ range 26, ∑ s ∈ range 26, Gm g p q r s * Γ f g p q r s) ≤ ∫ x, ev f x * ev f x * mi ((x 0).1, (x 1).1) := by
  have A : Dec fun x : Cf (m+1+1+1) => ev f x * ev f x * mi ((x 0).1, (x 1).1) := Dec.mul (by fun_prop) ((tame_GS 4 (by fun_prop) (by fun_prop)).inv (fun _ => radM (ds_nn _ _)) (by norm_num))
  have I {F : Cf (m+1+1+1) → ℝ} (A : Dec F) : ∫ x, F x = ∑ s, ∑ t, ∫ l, ∫ z : E3 × E3, F (cns (z.1, s) (cns (z.2, t) l)) :=
    (i_cons A).trans (sum_congr rfl fun s _ => (i_cons (A.cons s).part).trans (sum_congr rfl fun t _ => integral_congr_ae (ae_of_all _ fun l => (integral_prod_symm _ ((A.cons2 s t).left l).int).symm)))
  rw [I A]
  --> ⊢ … ≤ ∑ s, ∑ t, ∫ (l : Cf (m + 1)) (z : E3 × E3), ev f (cns (z.1, s) (cns (z.2, t) l)) * ev f (cns (z.1, s) (cns (z.2, t) l)) * mi ((cns (z.1, s) (cns (z.2, t) l) 0).1, (cns (z.1, s) (cns (z.2, t) l) 1).1)
  obtain ⟨w, h⟩ : ∃ w : ℕ → ℕ → Bool → Bool → FV (m+1), ∀ p q s t, w p q s t = an (phD g q) t (an (phD g p) s f) := ⟨_, fun _ _ _ _ => rfl⟩
  trans ∑ s, ∑ t, ∫ l, 2 * ∑ q ∈ range 26, ∑ r ∈ range 26, ∑ a ∈ range 246, ∑ b ∈ range 246, GX g a b q r * (ev (w a b s t) l * ev (w q r s t) l) - ∑ a ∈ range 26, ∑ b ∈ range 26, ∑ q ∈ range 26, ∑ r ∈ range 26, Gm g a b q r * (ev (w a b s t) l * ev (w q r s t) l)
  --> ⊢ … ≤ ∑ s, ∑ t, ∫ (l : Cf (m + 1)), 2 * ∑ q ∈ range 26, ∑ r ∈ range 26, ∑ a ∈ range 246, ∑ b ∈ range 246, GX g a b q r * (ev (w a b s t) l * ev (w q r s t) l) - ∑ a ∈ range 26, ∑ b ∈ range 26, ∑ q ∈ range 26, ∑ r ∈ range 26, Gm g a b q r * (ev (w a b s t) l * ev (w q r s t) l)
  · ilin; simp only [h, inner_ev, Γ, Ga]; apply le_of_eq; sumring
  --> ⊢ ∑ s, ∑ t, ∫ (l : Cf (m + 1)), 2 * ∑ q ∈ range 26, ∑ r ∈ range 26, ∑ a ∈ range 246, ∑ b ∈ range 246, GX g a b q r * (ev (w a b s t) l * ev (w q r s t) l) - ∑ a ∈ range 26, ∑ b ∈ range 26, ∑ q ∈ range 26, ∑ r ∈ range 26, Gm g a b q r * (ev (w a b s t) l * ev (w q r s t) l) ≤ …
  refine sum_le_sum fun s _ => sum_le_sum fun t _ => i_mono (fun l => ?_) (by fun_prop) (A.cons2 s t).part
  --> s : Bool;  x✝¹ : s ∈ univ;  t : Bool;  x✝ : t ∈ univ;  l : Cf (m + 1)  ⊢ … ≤ ∫ (z : E3 × E3), …
  simp only [h, ev_an2, sub_le_iff_le_add]; /-> ⊢ 2 * ∑ x ∈ range 26, ∑ x_1 ∈ range 26, ∑ x_2 ∈ range 246, ∑ x_3 ∈ range 246, GX g x_2 x_3 x x_1 * (ip (tp (phD g x_2).f (phD g x_3).f) (sl2 f s t l) * ip (tp (phD g x).f (phD g x_1).f) (sl2 f s t l)) ≤ (∫ (z : E3 × E3), …) + ∑ x ∈ range 26, ∑ x_1 ∈ range 26, ∑ x_2 ∈ range 26, ∑ x_3 ∈ range 26, Gm g x x_1 x_2 x_3 * (ip (tp (phD g x).f (phD g x_1).f) (sl2 f s t l) * ip (tp (phD g x_2).f (phD g x_3).f) (sl2 f s t l)) -/ exact bazley G (dec_sl2 f s t l) _
omit G in
def Wl (g : ℕ) {n} (x : Fin n → E3) := ∑ i, ∑ j, GS 3 (ds (x i) (x j)) - 2 * ∑ i, FK g 76 (x i) + OW g 76 76
lemma tame_Wl {n} : Tame (Wl g (n := n)) :=
  ((Tame.sum _ fun i => Tame.sum _ fun j => tame_GS 3 (by fun_prop) (by fun_prop)).sub ((tame_const _).mul (Tame.sum _ (dec_FK G 76).tame.ev))).add (tame_const _)
omit G in
def xs {n} (z : Cf n) (i : Fin n) := (z i).1
omit G in
lemma Tame.xs {n} {F : (Fin n → E3) → ℝ} (h : Tame F) : Tame fun z => F (xs z) :=
  h.comp _ (by unfold Numerics.xs; fun_prop) fun x => le_trans (by simp [Wt.w, Numerics.xs]) (le_add_of_nonneg_left (Wt.nn x))
lemma int_long : (m+1+1+1).factorial * (2 * ∑ k ∈ range 76, ⟪mulF (FD G k) f, Yv f g k⟫ - ∑ k ∈ range 76, ⟪Yv f g k, Yv f g k⟫) ≤ ∫ x, ev f x * ev f x * Wl g (xs x) := by
  have Z (k) (K : k ∈ range 76) : ⟪Yv f g k, f⟫ = 0 := by
    have a : ∑ p ∈ range 246, ∑ q ∈ range 246, Yf g k p q * ga f (phD g q) (phD g p) = ∑ p ∈ range 246, ∑ q ∈ range 246, -Yf g k q p * ga f (phD g p) (phD g q) := sc fun p _ => sc fun q _ => by rw [Yf_anti G (mem_range.1 K), ga_sym]
    rw [Yv, Ev_one]; revert a; /-> ⊢ ∑ p ∈ range 246, ∑ q ∈ range 246, Yf g k p q * ga f (phD g q) (phD g p) = ∑ p ∈ range 246, ∑ q ∈ range 246, -Yf g k q p * ga f (phD g p) (phD g q) → ∑ q ∈ range 246, ∑ p ∈ range 246, Yf g k q p * ga f (phD g p) (phD g q) = 0 -/ sumlin
  trans ∫ x, 2 * ∑ k ∈ range 76, ev (mulF (FD G k) f) x * ev (Yv f g k) x - ∑ k ∈ range 76, ev (Yv f g k) x * ev (Yv f g k) x - ∑ k ∈ range 76, (OW g k 76 + OW g 76 k) * (ev (Yv f g k) x * ev f x)
  --> ⊢ … ≤ ∫ (x : Cf (m + 1 + 1 + 1)), 2 * ∑ k ∈ range 76, ev (mulF (FD G k) f) x * ev (Yv f g k) x - ∑ k ∈ range 76, ev (Yv f g k) x * ev (Yv f g k) x - ∑ k ∈ range 76, (OW g k 76 + OW g 76 k) * (ev (Yv f g k) x * ev f x)
  · ilin; simp +contextual only [inner_ev, Z]; apply le_of_eq; /-> ⊢ … = 2 * ∑ x ∈ range 76, ↑(m + 1 + 1 + 1).factorial * ⟪mulF (FD G x) f, Yv f g x⟫ - ∑ x ∈ range 76, ↑(m + 1 + 1 + 1).factorial * ⟪Yv f g x, Yv f g x⟫ - ∑ x ∈ range 76, (OW g x 76 + OW g 76 x) * (↑(m + 1 + 1 + 1).factorial * 0) -/ sumring
  --> ⊢ ∫ (x : Cf (m + 1 + 1 + 1)), 2 * ∑ k ∈ range 76, ev (mulF (FD G k) f) x * ev (Yv f g k) x - ∑ k ∈ range 76, ev (Yv f g k) x * ev (Yv f g k) x - ∑ k ∈ range 76, (OW g k 76 + OW g 76 k) * (ev (Yv f g k) x * ev f x) ≤ …
  refine i_mono (fun x => ?_) (by fun_prop) (Dec.mul (by fun_prop) (tame_Wl G).xs)
  --> x : Cf (m + 1 + 1 + 1)  ⊢ … ≤ ev f x * ev f x * Wl g (xs x)
  have h := onsager G (xs x) (ev f x) fun k => if k ∈ range 76 then ev (Yv f g k) x else ev f x
  --> h : (2 * ∑ k ∈ range 77, (∑ i, FK g k (xs x i)) * ev f x * if k ∈ range 76 then ev (Yv f g k) x else ev f x) ≤ (∑ i, ∑ j, GS 3 (ds (xs x i) (xs x j))) * (ev f x * ev f x) + ∑ j ∈ range 77, ∑ k ∈ range 77, OW g j k * ((if j ∈ range 76 then ev (Yv f g j) x else ev f x) * if k ∈ range 76 then ev (Yv f g k) x else ev f x)
  simp +contextual only [sum_range_succ _ 76, notMem_range_self, if_true, if_false] at h
  --> h : 2 * (∑ x_1 ∈ range 76, (∑ i, FK g x_1 (xs x i)) * ev f x * ev (Yv f g x_1) x + (∑ i, FK g 76 (xs x i)) * ev f x * ev f x) ≤ … + (∑ x_1 ∈ range 76, (∑ x_2 ∈ range 76, OW g x_1 x_2 * (ev (Yv f g x_1) x * ev (Yv f g x_2) x) + OW g x_1 76 * (ev (Yv f g x_1) x * ev f x)) + (∑ x_1 ∈ range 76, OW g 76 x_1 * (ev f x * ev (Yv f g x_1) x) + OW g 76 76 * (ev f x * ev f x)))
  have b := OW_le G fun k => ev (Yv f g k) x
  --> b : ∑ j ∈ range 76, ∑ k ∈ range 76, OW g j k * (ev (Yv f g j) x * ev (Yv f g k) x) ≤ ∑ k ∈ range 76, ev (Yv f g k) x * ev (Yv f g k) x
  revert h b; simp only [ev_mulF, Wl, xs, FD]; sumlin
end
/-! ## Symmetry -/
open Function Equiv
section
variable {n : ℕ}
def kz (F : Cf n → ℝ) (i : Fin n) (z : Cf n) := ∑ d, pd d (fun y => F (update z i (y, (z i).2))) (z i).1 ^ 2
lemma pd_mul (c : ℝ) (f d x) : pd d (fun y => c * f y) x = c * pd d f x := deriv_const_mul_field c
lemma sq_perm (f : FV n) (p : Perm (Fin n)) (x) : ev f (x ∘ p) * ev f (x ∘ p) = ev f x * ev f x := by rw [anti_ev, mul_mul_mul_comm, sgn_sq, one_mul]
lemma kz_perm (f : FV n) (p : Perm (Fin n)) (x i) : kz (ev f) i (x ∘ p) = kz (ev f) (p i) x := by
  simp only [kz, comp_apply, ← update_comp_eq_of_injective x p.injective, anti_ev f p, pd_mul, mul_pow, sq (sgn p), sgn_sq, one_mul]
def Vs (g : ℕ) (x : Fin n → E3) := ∑ i, (0.3 - Uf g (x i)) + ∑ i, ∑ j ∈ Iio i, mi (x i, x j) + Wl g x / 2 + (R0 g + 306 * (rho g + |sT g|))
lemma tame_mij [HF] (i j : Fin n) : Tame fun x : Fin n → E3 => mi (x i, x j) := (tame_GS 4 (by fun_prop) (by fun_prop)).inv (fun _ => radM (ds_nn _ _)) (by norm_num)
lemma tame_Vs [HF] {g} (G : g < 4) : Tame (Vs g (n := n)) :=
  (((Tame.sum _ fun i => (tame_const _).sub ((tame_Uf g).ev i)).add (Tame.sum _ fun i => Tame.sum _ (tame_mij i))).add ((tame_Wl G).mul (tame_const _))).add (tame_const _)
lemma fock_bound [HF] {g} (G : g < 4) {m} (M : m = 15) (f : FV (m+1+1+1)) (d : ∀ i, Dec (kz (ev f) i)) (D : ∀ s l, D1 (sl f s l)) :
    0 ≤ ∫ z, 0.499952 * ∑ i, kz (ev f) i z + ev f z * ev f z * Vs g (xs z) := by
  have a := int_one G f (d 0) D fun s l y => by simp only [kz, cns, Fin.cons_zero, Fin.update_cons_zero, sq]; /-> s : Bool;  l : Cf (m + 1 + 1);  y : E3  ⊢ ∑ x, pd x (fun y => ev f (Fin.cons (y, s) l)) y * pd x (fun y => ev f (Fin.cons (y, s) l)) y = ∑ d, pd d (sl f s l) y * pd d (sl f s l) y -/ rfl
  --> a : ↑(m + 1 + 1).factorial * (Cons f g - ∑ k ∈ range 76, ⟪mulF (FD G k) f, Yv f g k⟫) ≤ ∫ (x : Cf (m + 1 + 1 + 1)), 0.499952 * kz (ev f) 0 x + (0.3 - Uf g (x 0).1) * (ev f x * ev f x)
  have b := int_two G f; have c := int_long G f
  --> b : ↑(m + 1).factorial * (2 * ∑ q ∈ range 26, ∑ r ∈ range 26, ∑ a ∈ range 246, ∑ b ∈ range 246, GX g a b q r * Γ f g a b q r - ∑ p ∈ range 26, ∑ q ∈ range 26, ∑ r ∈ range 26, ∑ s ∈ range 26, Gm g p q r s * Γ f g p q r s) ≤ ∫ (x : Cf (m + 1 + 1 + 1)), ev f x * ev f x * mi ((x 0).1, (x 1).1)
  --> c : ↑(m + 1 + 1 + 1).factorial * (2 * ∑ k ∈ range 76, ⟪mulF (FD G k) f, Yv f g k⟫ - ∑ k ∈ range 76, ⟪Yv f g k, Yv f g k⟫) ≤ ∫ (x : Cf (m + 1 + 1 + 1)), ev f x * ev f x * Wl g (xs x)
  have s := mul_le_mul_of_nonneg_left (sos G f M) (m+1).factorial.cast_nonneg
  --> s : ↑(m + 1).factorial * (-(R0 g + 306 * (rho g + |sT g|)) * ⟪f, f⟫) ≤ ↑(m + 1).factorial * (Cons f g + ∑ q ∈ range 26, ∑ r ∈ range 26, ∑ a ∈ range 246, ∑ b ∈ range 246, GX g a b q r * Γ f g a b q r - (∑ p ∈ range 26, ∑ q ∈ range 26, ∑ r ∈ range 26, ∑ s ∈ range 26, Gm g p q r s * Γ f g p q r s) / 2 - (∑ k ∈ range 76, ⟪Yv f g k, Yv f g k⟫) / 2)
  have q := (dec_ev f).mul (dec_ev f).tame
  --> q : Dec fun x => ev f x * ev f x
  obtain ⟨A, hA⟩ : ∃ A : _ → _ → ℝ, ∀ i x, A i x = 0.499952 * kz (ev f) i x + (0.3 - Uf g (x i).1) * (ev f x * ev f x) := ⟨_, fun _ _ => rfl⟩
  --> A : Fin (m + 1 + 1 + 1) → Cf (m + 1 + 1 + 1) → ℝ
  --> hA : ∀ (i : Fin (m + 1 + 1 + 1)) (x : Cf (m + 1 + 1 + 1)), A i x = 0.499952 * kz (ev f) i x + (0.3 - Uf g (x i).1) * (ev f x * ev f x)
  obtain ⟨B, hB⟩ : ∃ B : _ → _ → _ → ℝ, ∀ i j x, B i j x = ev f x * ev f x * mi ((x i).1, (x j).1) := ⟨_, fun _ _ _ => rfl⟩
  --> B : Fin (m + 1 + 1 + 1) → Fin (m + 1 + 1 + 1) → Cf (m + 1 + 1 + 1) → ℝ
  --> hB : ∀ (i j : Fin (m + 1 + 1 + 1)) (x : Cf (m + 1 + 1 + 1)), B i j x = ev f x * ev f x * mi ((x i).1, (x j).1)
  obtain ⟨C, hC⟩ : ∃ C : _ → ℝ, ∀ x, C x = ev f x * ev f x * Wl g (xs x) := ⟨_, fun _ => rfl⟩
  --> C : Cf (m + 1 + 1 + 1) → ℝ;  hC : ∀ (x : Cf (m + 1 + 1 + 1)), C x = ev f x * ev f x * Wl g (xs x)
  have dA (i) : Dec (A i) := by rw [funext (hA i)]; /-> ⊢ Dec fun x => 0.499952 * kz (ev f) i x + (0.3 - Uf g (x i).1) * (ev f x * ev f x) -/ exact ((d i).mul' (tame_const _)).add (q.mul' ((tame_const _).sub ((tame_Uf g).ev i).xs))
  have dB (i j) : Dec (B i j) := by rw [funext (hB i j)]; /-> ⊢ Dec fun x => ev f x * ev f x * mi ((x i).1, (x j).1) -/ exact q.mul (tame_mij i j).xs
  have dC : Dec C := by rw [funext hC]; /-> ⊢ Dec fun x => ev f x * ev f x * Wl g (xs x) -/ exact q.mul (tame_Wl G).xs
  have eA (i) : ∫ x, A i x = id (∫ x, A 0 x) := by rw [← i_perm (A 0) (Equiv.swap 0 i)]; /-> ⊢ ∫ (x : Cf (m + 1 + 1 + 1)), A i x = id (∫ (x : Fin (m + 1 + 1 + 1) → XS), A 0 (x ∘ ⇑(Equiv.swap 0 i))) -/ simp [hA, sq_perm, kz_perm]
  have eB (i j) (h : j ∈ Iio i) : ∫ x, B i j x = id (∫ x, B 0 1 x) := by
    have h := (mem_Iio.1 h).ne
    --> h : j ≠ i
    have e (p : Perm _) (i j) : ∫ x, B i j x = ∫ x, B (p i) (p j) x := by rw [← i_perm _ p]; /-> ⊢ ∫ (x : Fin (m + 1 + 1 + 1) → XS), B i j (x ∘ ⇑p) = ∫ (x : Cf (m + 1 + 1 + 1)), B (p i) (p j) x -/ simp [hB, sq_perm]
    rw [e (Equiv.swap 0 i), e (Equiv.swap 1 (Equiv.swap 0 i j)), swap_apply_right, swap_apply_right, swap_apply_of_ne_of_ne zero_ne_one (Ne.symm (by simpa [swap_apply_eq_iff]))]; /-> ⊢ ∫ (x : Cf (m + 1 + 1 + 1)), B 0 1 x = id (∫ (x : Cf (m + 1 + 1 + 1)), B 0 1 x) -/ rfl
  trans ∫ x, ∑ i, A i x + ∑ i, ∑ j ∈ Iio i, B i j x + 1/2 * C x + (R0 g + 306 * (rho g + |sT g|)) * (ev f x * ev f x)
  swap; /-> ⊢ ∫ (x : Cf (m + 1 + 1 + 1)), ∑ i, A i x + ∑ i, ∑ j < i, B i j x + 1 / 2 * C x + (R0 g + 306 * (rho g + |sT g|)) * (ev f x * ev f x) ≤ … -/ exact (integral_congr_ae (ae_of_all _ fun x => by simp only [hA, hB, hC, Vs, xs, sum_add_distrib, ← mul_sum, ← sum_mul]; ring)).le
  --> ⊢ 0 ≤ ∫ (x : Cf (m + 1 + 1 + 1)), ∑ i, A i x + ∑ i, ∑ j < i, B i j x + 1 / 2 * C x + (R0 g + 306 * (rho g + |sT g|)) * (ev f x * ev f x)
  simp only [← hA, ← hB, ← hC] at a b c
  --> a : … ≤ ∫ (x : Cf (m + 1 + 1 + 1)), A 0 x;  b : … ≤ ∫ (x : Cf (m + 1 + 1 + 1)), B 0 1 x
  --> c : … ≤ ∫ (x : Cf (m + 1 + 1 + 1)), C x
  ilin; rw [sum_congr rfl fun i _ => eA i, sum_congr rfl fun i _ => sum_congr rfl (eB i)]
  --> ⊢ 0 ≤ (∑ i, id (∫ (x : Cf (m + 1 + 1 + 1)), A 0 x) + ∑ i, ∑ x < i, id (∫ (x : Cf (m + 1 + 1 + 1)), B 0 1 x) + 1 / 2 * ∫ (a : Cf (m + 1 + 1 + 1)), C a) + (R0 g + 306 * (rho g + |sT g|)) * ∫ (a : Cf (m + 1 + 1 + 1)), ev f a * ev f a
  have k : ∑ i : Fin (m+1+1+1), #(Iio i) = 153 := by subst M; decide
  simp only [sum_const, ← sum_smul, k]
  --> ⊢ 0 ≤ (#univ • … + 153 • … + …) + …
  rify at M
  --> M : ↑m = 15
  simp only [inner_ev, id, card_univ, Fintype.card_fin, nsmul_eq_mul, Nat.factorial_succ] at a b c s ⊢; push_cast [M] at a b c s ⊢
  --> a : (15 + 1 + 1) * ((15 + 1) * ↑m.factorial) * … ≤ ∫ (x : Cf (m + 1 + 1 + 1)), A 0 x
  --> b : (15 + 1) * ↑m.factorial * … ≤ ∫ (x : Cf (m + 1 + 1 + 1)), B 0 1 x
  --> c : (15 + 2 + 1) * ((15 + 1 + 1) * ((15 + 1) * ↑m.factorial)) * … ≤ ∫ (x : Cf (m + 1 + 1 + 1)), C x
  --> s : (15 + 1) * ↑m.factorial * … ≤ (15 + 1) * ↑m.factorial * …
  --> ⊢ 0 ≤ ((((15 + 1 + 1 + 1) * ∫ (x : Cf (m + 1 + 1 + 1)), A 0 x) + 153 * ∫ (x : Cf (m + 1 + 1 + 1)), B 0 1 x) + …) + (R0 g + 306 * (rho g + |sT g|)) * ((15 + 2 + 1) * ((15 + 1 + 1) * ((15 + 1) * ↑m.factorial)) * ⟪f, f⟫)
  linarith only [a, b, c, s]
end

end
section
/-! ## From a spatial wave function to an antisymmetric one with spin -/
open Function Equiv
section
set_option maxHeartbeats 400000
variable {n : ℕ} {u : (Fin n → E3) → ℝ}
def Sm (u : (Fin n → E3) → ℝ) := ContDiff ℝ 1 u ∧ HasCompactSupport u
def du (u : (Fin n → E3) → ℝ) (i : Fin n) (d : Fin 3) (x : Fin n → E3) := pd d (fun y => u (update x i y)) (x i)
lemma dec_cs (c : Continuous u) (h : HasCompactSupport u) : Dec u := ⟨c, fun k =>
  ((h.abs.mul_right (f' := fun x => exp (Wt.w x) ^ k)).exists_bound_of_continuous (c.abs.mul (by simp only [Wt.w]; fun_prop))).imp fun _ h x => (le_abs_self _).trans (h x)⟩
lemma upd_line (x : Fin n → E3) (i) (v : E3) (t : ℝ) : update x i (x i + t • v) = x + t • (Pi.single i v : Fin n → E3) := by
  funext j; /-> j : Fin n  ⊢ update x i (x i + t • v) j = (x + t • Pi.single i v) j -/ by_cases e : j = i <;> simp [e]
lemma Sm.du_eq (h : Sm u) (i d x) : du u i d x = fderiv ℝ u x (Pi.single i (Pi.single d 1)) := by
  rw [← (h.1.differentiable one_ne_zero x).lineDeriv_eq_fderiv]; /-> ⊢ du u i d x = lineDeriv ℝ u x (Pi.single i (Pi.single d 1)) -/ simp only [du, pd, lineDeriv, upd_line]
lemma Sm.line (h : Sm u) (i d x) : HasLineDerivAt ℝ u (du u i d x) x (Pi.single i (Pi.single d 1)) := by
  rw [h.du_eq]; /-> ⊢ HasLineDerivAt ℝ u ((fderiv ℝ u x) (Pi.single i (Pi.single d 1))) x (Pi.single i (Pi.single d 1)) -/ exact (h.1.differentiable one_ne_zero x).hasFDerivAt.hasLineDerivAt _
lemma Sm.dec (h : Sm u) : Dec u := dec_cs h.1.continuous h.2
lemma Sm.ddu (h : Sm u) (i d) : Dec (du u i d) := by
  rw [funext (h.du_eq i d)]; /-> ⊢ Dec fun x => (fderiv ℝ u x) (Pi.single i (Pi.single d 1)) -/ exact dec_cs ((h.1.continuous_fderiv one_ne_zero).clm_apply continuous_const) (h.2.fderiv_apply ℝ _)
def ss (z : Cf n) (i : Fin n) := (z i).2
lemma dec_zip {U : (Fin n → Bool) → (Fin n → E3) → ℝ} (h : ∀ s, Dec (U s)) : Dec fun z => U (ss z) (xs z) := by
  simpa using (Dec.sum univ fun s => (h s).tensor (dec_fin fun t => if t = s then 1 else 0)).comp (fun z => (xs z, ss z)) (by unfold xs ss; fun_prop) (by simp [Wt.w, xs])
def ku (u : (Fin n → E3) → ℝ) (i : Fin n) (x : Fin n → E3) := ∑ d, du u i d x * du u i d x
lemma Sm.dku (h : Sm u) (i) : Dec (ku u i) := Dec.sum _ fun d => (h.ddu i d).mul (h.ddu i d).tame
lemma lift [HF] (h : Sm u) (s0 : Fin n → Bool) (A : ∀ i j, i ≠ j → s0 i = s0 j → ∀ x, u (x ∘ Equiv.swap i j) = -u x) {V : (Fin n → E3) → ℝ} (v : Tame V) (vp : ∀ (p : Perm (Fin n)) (x : Fin n → E3), V (x ∘ p) = V x)
    (H : ∀ U : (Fin n → Bool) → (Fin n → E3) → ℝ, (∀ s, Sm (U s)) → ∀ f : FV n, (ev f = fun z => U (ss z) (xs z)) → 0 ≤ ∫ z, 0.499952 * ∑ i, ku (U (ss z)) i (xs z) + U (ss z) (xs z) * U (ss z) (xs z) * V (xs z)) :
    0 ≤ ∫ x, 0.499952 * ∑ i, ku u i x + u x * u x * V x := by
  have S (p : Perm (Fin n)) : s0 ∘ p = s0 → ∀ x, u (x ∘ p) = sgn p * u x := by
    induction e : #p.support using Nat.strong_induction_on generalizing p with | _ k I =>
    --> k : ℕ
    --> I : ∀ m < k, ∀ (p : Perm (Fin n)), #p.support = m → s0 ∘ ⇑p = s0 → ∀ (x : Fin n → E3), u (x ∘ ⇑p) = sgn p * u x
    --> e : #p.support = k
    intro q x
    --> q : s0 ∘ ⇑p = s0;  x : Fin n → E3
    by_cases o : p = 1; /-> o : p = 1 -/ simp [o, sgn]
    --> o : ¬p = 1
    obtain ⟨i, o⟩ : ∃ i, p i ≠ i := by simpa [Perm.ext_iff] using o
    have r (j) : s0 (p j) = s0 j := congrFun q j
    have := I _ (e ▸ Perm.card_support_swap_mul o) (Equiv.swap i (p i) * p) rfl (funext fun j => (apply_swap_eq_self (r i).symm _).trans (r j)) (x ∘ Equiv.swap i (p i))
    --> this : u ((x ∘ ⇑(Equiv.swap i (p i))) ∘ ⇑(Equiv.swap i (p i) * p)) = sgn (Equiv.swap i (p i) * p) * u (x ∘ ⇑(Equiv.swap i (p i)))
    rw [A _ _ o.symm (r i).symm] at this; /-> this : u ((x ∘ ⇑(Equiv.swap i (p i))) ∘ ⇑(Equiv.swap i (p i) * p)) = sgn (Equiv.swap i (p i) * p) * -u x -/ simpa [sgn, o.symm, comp_def] using this
  let F := alt fun z => (if ss z = s0 then 1 else 0) * u (xs z)
  let c : ℝ := ∑ p : Perm (Fin n), if s0 ∘ p = s0 then 1 else 0
  have cp : 0 < c := sum_pos' (fun _ _ => by positivity) ⟨1, by simp⟩
  have Fe (z) : F z = ∑ p : Perm (Fin n), sgn p * ((if ss z ∘ p = s0 then 1 else 0) * u (xs z ∘ p)) := rfl
  have F0 (z) (e : ss z = s0) : F z = c * u (xs z) := by
    rw [Fe, e, sum_mul]; refine sum_congr rfl fun p _ => ?_
    --> p : Perm (Fin n);  x✝ : p ∈ univ
    --> ⊢ sgn p * ((if s0 ∘ ⇑p = s0 then 1 else 0) * u (xs z ∘ ⇑p)) = (if s0 ∘ ⇑p = s0 then 1 else 0) * u (xs z)
    split_ifs with q; simp [S p q, ← mul_assoc, sgn_sq]; /-> q : ¬s0 ∘ ⇑p = s0  ⊢ sgn p * (0 * u (xs z ∘ ⇑p)) = 0 * u (xs z) -/ simp
  have X (s) : ∃ (k : ℝ) (p : Perm (Fin n)), (s = s0 → k ≠ 0) ∧ ∀ z, ss z = s → F z = k * u (xs z ∘ p) := by
    by_cases! e : ∃ p : Perm (Fin n), s ∘ p = s0
    --> e : ∃ p, s ∘ ⇑p = s0
    · obtain ⟨p, e⟩ := e
      --> p : Perm (Fin n);  e : s ∘ ⇑p = s0
      refine ⟨sgn p * c, p, by simp [sgn, cp.ne'], fun z q => ?_⟩
      --> z : Cf n;  q : ss z = s  ⊢ F z = sgn p * c * u (xs z ∘ ⇑p)
      have a : sgn p * F z = c * u (xs z ∘ p) := (anti_alt _ p z).symm.trans (F0 _ (by rw [← e, ← q]; /-> ⊢ ss (z ∘ ⇑p) = ss z ∘ ⇑p -/ rfl))
      rw [mul_assoc, ← a, ← mul_assoc, sgn_sq, one_mul]
    --> e : ∀ (p : Perm (Fin n)), s ∘ ⇑p ≠ s0
    exact ⟨0, 1, fun q => (e 1 q).elim, fun z q => by simp [Fe, q, e]⟩
  choose k p k0 X using X
  --> k : (Fin n → Bool) → ℝ;  p : (Fin n → Bool) → Perm (Fin n)
  --> k0 : ∀ (s : Fin n → Bool), s = s0 → k s ≠ 0
  --> X : ∀ (s : Fin n → Bool) (z : Cf n), ss z = s → F z = k s * u (xs z ∘ ⇑(p s))
  have sm (s) : Sm fun x => k s * u (x ∘ p s) := ⟨contDiff_const.mul (h.1.comp (contDiff_pi.2 fun _ => contDiff_apply _ _ _)), (h.2.comp_homeomorph (Homeomorph.piCongrLeft (Y := fun _ => E3) (p s)).symm).mul_left⟩
  have e : F = fun z => k (ss z) * u (xs z ∘ p (ss z)) := funext fun z => X _ z rfl
  let en (u : (Fin n → E3) → ℝ) x := 0.499952 * ∑ i, ku u i x + u x * u x * V x
  have de {u} (h : Sm u) : Dec (en u) := ((Dec.sum _ h.dku).mul' (tame_const _)).add ((h.dec.mul h.dec.tame).mul v)
  have a : 0 ≤ ∫ z, en (fun x => k (ss z) * u (x ∘ p (ss z))) (xs z) := (H _ sm ⟨F, by rw [e]; exact (dec_zip fun s => (sm s).dec :), anti_alt _⟩ e :)
  have m := (volume_measurePreserving_arrowProdEquivProdArrow E3 Bool (Fin n)).symm
  --> m : MeasurePreserving (⇑(MeasurableEquiv.arrowProdEquivProdArrow E3 Bool (Fin n)).symm) volume volume
  erw [← m.integral_comp', integral_prod_symm _ (m.integrable_comp_of_integrable (dec_zip fun s => de (sm s)).int)] at a
  --> a : 0 ≤ ∫ (y : Fin n → Bool) (x : Fin n → E3), ((fun z => …) ∘ ⇑(MeasurableEquiv.arrowProdEquivProdArrow E3 Bool (Fin n)).symm) (x, y)
  change 0 ≤ ∫ s, ∫ x, en (fun x => k s * u (x ∘ p s)) x at a
  have b (k : ℝ) (p : Perm (Fin n)) (x) : en (fun x => k * u (x ∘ p)) x = k^2 * en u (x ∘ p) := by
    simp only [en]; rw [← Equiv.sum_comp p]; simp only [ku, du, pd_mul, update_comp_eq_of_injective x p.injective, vp, comp_apply, Fin.sum_univ_three]; sumring
  simp only [b, integral_const_mul, i_perm (en u), integral_mul_const] at a
  --> a : 0 ≤ (∫ (a : Fin n → Bool), k a ^ 2) * ∫ (x : Fin n → E3), en u x
  refine nonneg_of_mul_nonneg_right a ((integral_pos_iff_support_of_nonneg (fun _ => sq_nonneg _) .of_finite).2 (lt_of_lt_of_le ?_ (measure_mono (s := {s0}) (by simpa using k0 s0 rfl))))
  --> ⊢ 0 < volume {s0}
  rw [volume_pi, Measure.pi_singleton]; /-> ⊢ 0 < ∏ i, volume {s0 i} -/ simp [show (volume : Measure Bool) = .count from rfl]
lemma sum_Iio (F : Fin n → Fin n → ℝ) (h : ∀ i j, F i j = F j i) : ∑ i, ∑ j ∈ Iio i, F i j = (∑ i, ∑ j, F i j - ∑ i, F i i) / 2 := by
  have a : ∑ i, ∑ j, F i j = ∑ i, ∑ j, ((if i ∈ Iio j then F j i else 0) + (if j ∈ Iio i then F i j else 0) + if i = j then F i j else 0) :=
    sum_congr rfl fun i _ => sum_congr rfl fun j _ => by simp only [mem_Iio, h j i]; /-> i : Fin n;  x✝¹ : i ∈ univ;  j : Fin n;  x✝ : j ∈ univ  ⊢ F i j = ((if i < j then F i j else 0) + if j < i then F i j else 0) + if i = j then F i j else 0 -/ split_ifs <;> first | omega | ring
  simp only [a, sum_add_distrib]; rw [sum_comm (t := univ)]; /-> ⊢ ∑ i, ∑ j < i, F i j = ((((∑ y, ∑ x, if x ∈ Iio y then F y x else 0) + ∑ x, ∑ x_1, if x_1 ∈ Iio x then F x x_1 else 0) + ∑ x, ∑ x_1, if x = x_1 then F x x_1 else 0) - ∑ i, F i i) / 2 -/ simp [-mem_Iio]
lemma spatial [HF] {g} (G : g < 4) {u : (Fin 18 → E3) → ℝ} (h : Sm u) (s0 : Fin 18 → Bool) (A : ∀ i j, i ≠ j → s0 i = s0 j → ∀ x, u (x ∘ Equiv.swap i j) = -u x) :
    0 ≤ ∫ x, 0.499952 * ∑ i, ku u i x + u x * u x * Vs g x := by
  refine lift h s0 A (tame_Vs G) (fun p x => ?_) fun U S f e => ?_
  --> p : Perm (Fin 18);  x : Fin 18 → E3  ⊢ Vs g (x ∘ ⇑p) = Vs g x
  · have a (x : Fin 18 → E3) := sum_Iio (fun i j => mi (x i, x j)) fun i j => by simp only [mi, mm, ds_comm]
    --> a : ∀ (x : Fin 18 → E3), ∑ i, ∑ j < i, mi (x i, x j) = (∑ i, ∑ j, mi (x i, x j) - ∑ i, mi (x i, x i)) / 2
    have b (F : E3 → ℝ) : ∑ i, F (x (p i)) = ∑ i, F (x i) := Equiv.sum_comp p (F ∘ x)
    have c (F : E3 → E3 → ℝ) : ∑ i, ∑ j, F (x (p i)) (x (p j)) = ∑ i, ∑ j, F (x i) (x j) := by simp only [b (F _)]; /-> ⊢ ∑ x_1, ∑ i, F (x (p x_1)) (x i) = ∑ i, ∑ j, F (x i) (x j) -/ exact b fun y => ∑ j, F y (x j)
    rw [Vs, Vs, a, a]; /-> ⊢ ∑ i, (0.3 - Uf g ((x ∘ ⇑p) i)) + (∑ i, ∑ j, mi ((x ∘ ⇑p) i, (x ∘ ⇑p) j) - ∑ i, mi ((x ∘ ⇑p) i, (x ∘ ⇑p) i)) / 2 + Wl g (x ∘ ⇑p) / 2 + (R0 g + 306 * (rho g + |sT g|)) = ∑ i, (0.3 - Uf g (x i)) + (∑ i, ∑ j, mi (x i, x j) - ∑ i, mi (x i, x i)) / 2 + Wl g x / 2 + (R0 g + 306 * (rho g + |sT g|)) -/ simp only [Wl, comp_apply, b (0.3 - Uf g ·), b (FK g 76), b fun y => mi (y, y), c fun y z => mi (y, z), c fun y z => GS 3 (ds y z)]
  --> U : (Fin 18 → Bool) → (Fin 18 → E3) → ℝ;  S : ∀ (s : Fin 18 → Bool), Sm (U s);  f : FV 18
  --> e : ev f = fun z => U (ss z) (xs z)
  --> ⊢ 0 ≤ ∫ (z : Cf 18), 0.499952 * ∑ i, ku (U (ss z)) i (xs z) + U (ss z) (xs z) * U (ss z) (xs z) * Vs g (xs z)
  have k (i) : kz (ev f) i = fun z => ku (U (ss z)) i (xs z) := by
    have a (z : Cf 18) (y) : ss (update z i (y, (z i).2)) = ss z ∧ xs (update z i (y, (z i).2)) = update (xs z) i y := by
      constructor <;> funext j <;> by_cases e : j = i <;> simp [ss, xs, e]
    funext z; simp only [kz, e, a, sq]; /-> z : Cf 18  ⊢ ∑ x, pd x (fun y => U (ss z) (update (xs z) i y)) (z i).1 * pd x (fun y => U (ss z) (update (xs z) i y)) (z i).1 = ku (U (ss z)) i (xs z) -/ rfl
  have := fock_bound G rfl f (fun i => by rw [k]; exact dec_zip fun s => (S s).dku i) fun s l => by
    --> s : Bool;  l : Cf (15 + 1 + 1)  ⊢ D1 (sl f s l)
    have a (y) : ss (cns (y, s) l) = Fin.cons s (ss l) ∧ xs (cns (y, s) l) = Fin.cons y (xs l) := ⟨Fin.comp_cons Prod.snd _ _, Fin.comp_cons Prod.fst _ _⟩
    refine (D1.mk' (dec_sl f s l) (fun d y => ?_) fun d => ((dec_zip fun s => (S s).ddu 0 d).cons s).left l).1
    --> d : Fin 3;  y : E3
    --> ⊢ HasLineDerivAt ℝ (sl f s l) (du (U (ss (cns ((y, l).1, s) (y, l).2))) 0 d (xs (cns ((y, l).1, s) (y, l).2))) y (Pi.single d 1)
    simpa only [HasLineDerivAt, sl, e, a, ← upd_line, Fin.update_cons_zero, Fin.cons_zero] using (S (Fin.cons s (ss l))).line 0 d (Fin.cons y (xs l))
  --> this : 0 ≤ ∫ (z : Cf (15 + 1 + 1 + 1)), 0.499952 * ∑ i, kz (ev f) i z + ev f z * ev f z * Vs g (xs z)
  simp only [k] at this; /-> this : 0 ≤ ∫ (z : Cf (15 + 1 + 1 + 1)), 0.499952 * ∑ x, ku (U (ss z)) x (xs z) + ev f z * ev f z * Vs g (xs z) -/ simpa only [e] using this
/-! ## Hardy's inequality -/
lemma hardy (h : Sm u) (i) {c : (Fin n → E3) → E3} (cc : Continuous c) (ct : ∀ d, Tame (c · d)) (ci : ∀ x y, c (update x i y) = c x) (P : ∀ᵐ x, 0 < ds (x i) (c x)) :
    Integrable (fun x => u x * u x * (1 / ds (x i) (c x))) ∧ ∫ x, u x * u x * (1 / ds (x i) (c x)) ≤ 4 * ∫ x, ku u i x := by
  have a := h.dec; have b := h.ddu
  --> a : Dec u;  b : ∀ (i : Fin n) (d : Fin 3), Dec (du u i d)
  have W {e : ℝ} (p : 0 < e) : Tame fun x => 1 / (ds (x i) (c x) + e) := ((Tame.sum _ fun d => (((tame_xc d).ev i).sub (ct d)).pow 2).add (tame_const e)).inv (fun _ => le_add_of_nonneg_left (ds_nn _ _)) p
  have A {e : ℝ} (p : 0 < e) : ∫ x, u x * u x * (1 / (ds (x i) (c x) + e)) ≤ 4 * ∫ x, ku u i x := by
    obtain ⟨w, hw⟩ : ∃ w : _ → ℝ, ∀ x, 1 / (ds (x i) (c x) + e) = w x := ⟨_, fun _ => rfl⟩
    --> w : (Fin n → E3) → ℝ;  hw : ∀ (x : Fin n → E3), 1 / (ds (x i) (c x) + e) = w x
    obtain ⟨F, hF⟩ : ∃ F : _ → _ → ℝ, ∀ d x, F d x = (x i d - c x d) * w x := ⟨_, fun _ _ => rfl⟩
    --> F : Fin 3 → (Fin n → E3) → ℝ;  hF : ∀ (d : Fin 3) (x : Fin n → E3), F d x = (x i d - c x d) * w x
    have tw : Tame w := funext hw ▸ W p
    have tF (d) : Tame (F d) := by rw [funext (hF d)]; /-> ⊢ Tame fun x => (x i d - c x d) * w x -/ exact (((tame_xc d).ev i).sub (ct d)).mul tw
    have q (x) := add_pos_of_nonneg_of_pos (ds_nn (x i) (c x)) p
    --> q : ∀ (x : Fin n → E3), 0 < ds (x i) (c x) + e
    have I (d) : ∫ x, u x * u x * (w x - 2 * F d x ^ 2) = -∫ x, 2 * u x * du u i d x * F d x := by
      refine ibp (v := Pi.single i (Pi.single d 1)) (by fun_prop) (by fun_prop) (tF d) (by fun_prop) (fun x => (HasDerivAt.fun_mul (h.line i d x) (h.line i d x)).congr_deriv (by simp; ring)) fun x => ?_
      --> x : Fin n → E3  ⊢ HasLineDerivAt ℝ (F d) (w x - 2 * F d x ^ 2) x (Pi.single i (Pi.single d 1))
      have D (k) := (((hasDerivAt_id' (0:ℝ)).mul_const ((Pi.single d 1 : E3) k)).const_add (x i k)).sub_const (c x k)
      --> D : ∀ (k : Fin 3), HasDerivAt (fun x_1 => x i k + x_1 * Pi.single d 1 k - c x k) (1 * Pi.single d 1 k) 0
      simp only [HasLineDerivAt, hF, ← hw, ← upd_line, ci, update_self, mul_one_div]
      --> ⊢ HasDerivAt (fun t => ((x i + t • Pi.single d 1) d - c x d) / (ds (x i + t • Pi.single d 1) (c x) + e)) (1 / (ds (x i) (c x) + e) - 2 * ((x i d - c x d) / (ds (x i) (c x) + e)) ^ 2) 0
      refine ((D d).fun_div ((HasDerivAt.fun_sum (u := univ) fun k _ => (D k).fun_pow 2).add_const e) (by simpa [ds] using (q x).ne')).congr_deriv ?_
      --> ⊢ (1 * Pi.single d 1 d * (∑ i_1, (x i i_1 + 0 * Pi.single d 1 i_1 - c x i_1) ^ 2 + e) - (x i d + 0 * Pi.single d 1 d - c x d) * ∑ i_1, ↑2 * (x i i_1 + 0 * Pi.single d 1 i_1 - c x i_1) ^ (2 - 1) * (1 * Pi.single d 1 i_1)) / (∑ i_1, (x i i_1 + 0 * Pi.single d 1 i_1 - c x i_1) ^ 2 + e) ^ 2 = 1 / (ds (x i) (c x) + e) - …
      have := q x; simp [Pi.single_apply, ← ds.eq_1]; /-> this : 0 < ds (x i) (c x) + e  ⊢ (ds (x i) (c x) + e - (x i d - c x d) * (2 * (x i d - c x d))) / (ds (x i) (c x) + e) ^ 2 = (ds (x i) (c x) + e)⁻¹ - … -/ field_simp
    have J : ∫ x, u x * u x * w x ≤ ∫ x, ∑ d, (4 * (du u i d x * du u i d x) + 2 * (u x * u x * (w x - 2 * F d x ^ 2) + 2 * u x * du u i d x * F d x)) := i_mono fun x => by
      --> x : Fin n → E3
      --> ⊢ u x * u x * w x ≤ ∑ d, (4 * (du u i d x * du u i d x) + 2 * (u x * u x * (w x - 2 * F d x ^ 2) + 2 * u x * du u i d x * F d x))
      have k : ∑ d, F d x ^ 2 ≤ w x := by have := q x; simp only [hF, mul_pow, ← sum_mul, ← ds.eq_1, ← hw]; field_simp; /-> this : 0 < ds (x i) (c x) + e  ⊢ ds (x i) (c x) ≤ ds (x i) (c x) + e -/ linarith
      have l : 0 ≤ ∑ d, (2 * du u i d x + u x * F d x)^2 := by positivity
      simp only [Fin.sum_univ_three] at k l ⊢; linarith only [l, mul_le_mul_of_nonneg_left k (sq_nonneg (u x))]
    simp only [hw]; refine J.trans_eq ?_; unfold ku; ilin; /-> ⊢ ∑ x, ((4 * ∫ (a : Fin n → E3), du u i x a * du u i x a) + 2 * ((∫ (x_1 : Fin n → E3), u x_1 * u x_1 * (w x_1 - 2 * F x x_1 ^ 2)) + ∫ (x_1 : Fin n → E3), 2 * u x_1 * du u i x x_1 * F x x_1)) = 4 * ∑ i_1, ∫ (x : Fin n → E3), du u i i_1 x * du u i i_1 x -/ simp only [I, neg_add_cancel, mul_zero, add_zero, mul_sum]
  have N {e : ℝ} (p : 0 ≤ e) (x) : 0 ≤ u x * u x * (1 / (ds (x i) (c x) + e)) := mul_nonneg (mul_self_nonneg _) (one_div_nonneg.2 (add_nonneg (ds_nn _ _) p))
  have I (k : ℕ) := ((a.mul a.tame).mul (W (Nat.one_div_pos_of_nat (n := k)))).int
  --> I : ∀ (k : ℕ), Integrable (fun x => u x * u x * (1 / (ds (x i) (c x) + 1 / (↑k + 1)))) volume
  have T := le_of_tendsto' (lintegral_tendsto_of_tendsto_of_monotone (F := fun x => .ofReal (u x * u x * (1 / (ds (x i) (c x) + 0)))) (fun k => (I k).aemeasurable.ennreal_ofReal) (P.mono fun x p j k l => by have := mul_self_nonneg (u x); dsimp only; gcongr) (P.mono fun x p => ENNReal.tendsto_ofReal ((tendsto_const_nhds.div (tendsto_one_div_add_atTop_nhds_zero_nat.const_add _) (by positivity)).const_mul _))) fun k =>
    (ofReal_integral_eq_lintegral_ofReal (I k) (ae_of_all _ (N (by positivity)))).ge.trans (ENNReal.ofReal_le_ofReal (A (by positivity)))
  --> T : ∫⁻ (x : Fin n → E3), ENNReal.ofReal (u x * u x * (1 / (ds (x i) (c x) + 0))) ≤ ENNReal.ofReal (4 * ∫ (x : Fin n → E3), ku u i x)
  have M := ae_of_all volume (N le_rfl); simp only [add_zero] at T M
  --> T : ∫⁻ (x : Fin n → E3), ENNReal.ofReal (u x * u x * (1 / ds (x i) (c x))) ≤ …
  --> M : ∀ᵐ (a : Fin n → E3), 0 ≤ u a * u a * (1 / ds (a i) (c a))
  have J := (lintegral_ofReal_ne_top_iff_integrable (Measurable.aestronglyMeasurable (by have := a.1; unfold ds; fun_prop)) M).1 (ne_top_of_le_ne_top ENNReal.ofReal_ne_top T)
  --> J : Integrable (fun x => u x * u x * (1 / ds (x i) (c x))) volume
  rw [← ofReal_integral_eq_lintegral_ofReal J M, ENNReal.ofReal_le_ofReal_iff (by simp only [ku, ← sq]; positivity)] at T
  --> T : ∫ (x : Fin n → E3), u x * u x * (1 / ds (x i) (c x)) ≤ 4 * ∫ (x : Fin n → E3), ku u i x
  exact ⟨J, T⟩
lemma ae_ds (i) (L : (Fin n → E3) →ₗ[ℝ] E3) (R : E3) (z : ∀ y, L (Pi.single i y) = 0) : ∀ᵐ x : Fin n → E3, 0 < ds (x i) (L x + R) := by
  have := Measure.addHaar_affineSubspace volume ((affineSpan ℝ {R}).comap (LinearMap.proj i - L).toAffineMap) fun e => by
    --> e : AffineSubspace.comap (LinearMap.proj i - L).toAffineMap (affineSpan ℝ {R}) = ⊤  ⊢ False
    simpa [z] using SetLike.ext_iff.1 e (Pi.single i (R+1))
  --> this : volume ↑(AffineSubspace.comap (LinearMap.proj i - L).toAffineMap (affineSpan ℝ {R})) = 0
  filter_upwards [measure_eq_zero_iff_ae_notMem.1 this] with x h
  --> x : Fin n → E3;  h : x ∉ ↑(AffineSubspace.comap (LinearMap.proj i - L).toAffineMap (affineSpan ℝ {R}))
  obtain ⟨d, h⟩ : ∃ d, x i d - L x d ≠ R d := by simpa [funext_iff] using h
  exact sum_pos' (fun _ _ => sq_nonneg _) ⟨d, mem_univ _, sq_pos_of_ne_zero (by simpa [← sub_sub, sub_eq_zero])⟩
lemma ae_n (i R) : ∀ᵐ x : Fin n → E3, 0 < ds (x i) R := by simpa using ae_ds i 0 R (by simp)
lemma ae_e {i j} (h : j < i) : ∀ᵐ x : Fin n → E3, 0 < ds (x i) (x j) := by simpa using ae_ds i (.proj j) 0 (by simp [h.ne])
def Vc (g : ℕ) (x : Fin n → E3) := ∑ i, (∑ j ∈ Iio i, 1 / √(ds (x i) (x j)) - ∑ A ∈ range 4, ZN A * (1 / √(ds (x i) (RR g A ·))))
def he (A : ℕ) : ℝ := if A % 2 = 0 then 0.000002 else 0.000004
lemma Vs_le [HF] (g) (x : Fin 18 → E3) (p : ∀ i A, 0 < ds (x i) (RR g A ·)) (q : ∀ i j, j < i → 0 < ds (x i) (x j)) :
    Vs g x + Eel g ≤ Vc g x + ∑ i, ∑ A ∈ range 4, he A * (1 / ds (x i) (RR g A ·)) := by
  have a (i) : ∑ A ∈ range 4, ZN A * (1 / √(ds (x i) (RR g A ·))) ≤ Uf g (x i) + FK g 76 (x i) + ∑ A ∈ range 4, he A * (1 / ds (x i) (RR g A ·)) + 0.04002 := by
    have e : Uf g (x i) = ∑ A ∈ range 4, GS (A%2) (ds (x i) (RR g A ·)) := rfl
    have f : FK g 76 (x i) = ∑ z ∈ range 6, GS (zl (76+z)) (ds (x i) (oz g (76+z) ·)) := by
      rw [FK, sum_comm, sum_range_add _ 76 6, sum_eq_zero fun z h => by simp [oq, mem_range.1 h]]; /-> ⊢ 0 + ∑ x_1 ∈ range 6, ∑ x_2 ∈ range 21, oq g x_2 (76 + x_1) 76 * g3 (ob g x_2 (76 + x_1)) (oz g (76 + x_1)) (x i) = … -/ simp [oq, ob, GS, g3]
    rw [e, f]; simp only [sum_range_succ, sum_range_zero, zl, oz, ZN, he, Nat.reduceAdd, Nat.reduceMul, Nat.reduceDiv, Nat.reduceMod, Nat.reduceSub, Nat.reduceLT, one_ne_zero, if_true, if_false]
    linarith [(radOH (p i 0)).1, (radOH (p i 1)).2, (radOH (p i 2)).1, (radOH (p i 3)).2]
  have b := sum_le_sum (s := univ) fun i _ => a i
  --> b : ∑ i, ∑ A ∈ range 4, ZN A * (1 / √(ds (x i) fun x => RR g A ↑x)) ≤ ∑ i, (Uf g (x i) + FK g 76 (x i) + ∑ A ∈ range 4, he A * (1 / ds (x i) fun x => RR g A ↑x) + 4002e-5)
  have c := sum_le_sum (s := univ) fun i _ => sum_le_sum fun j h => radS (q i j (mem_Iio.1 h))
  --> c : ∑ i, ∑ i_1 < i, (GS 3 (ds (x i) (x i_1)) + 1 / GS 4 (ds (x i) (x i_1)) - 3e-3) ≤ ∑ i, ∑ i_1 < i, 1 / √(ds (x i) (x i_1))
  have d := sum_Iio (fun i j => GS 3 (ds (x i) (x j))) fun _ _ => by rw [ds_comm]
  --> d : ∑ i, ∑ j < i, GS 3 (ds (x i) (x j)) = (∑ i, ∑ j, GS 3 (ds (x i) (x j)) - ∑ i, GS 3 (ds (x i) (x i))) / 2
  have e (x) : GS 3 (ds x x) = w0 := by simp [GS, ds, w0]
  have k : ∑ i : Fin 18, #(Iio i) = 153 := by decide
  simp only [Vs, Vc, Eel, Wl, mi, mm, e, sum_add_distrib, sum_sub_distrib, sum_const, ← sum_smul, k] at b c d ⊢
  --> b : … ≤ ∑ x_1, Uf g (x x_1) + ∑ x_1, FK g 76 (x x_1) + ∑ x_1, ∑ A ∈ range 4, he A * (1 / ds (x x_1) fun x => RR g A ↑x) + #univ • 4002e-5
  --> c : ∑ x_1, ∑ x_2 < x_1, GS 3 (ds (x x_1) (x x_2)) + ∑ x_1, ∑ x_2 < x_1, 1 / GS 4 (ds (x x_1) (x x_2)) - 153 • 3e-3 ≤ …
  --> d : ∑ i, ∑ j < i, GS 3 (ds (x i) (x j)) = (∑ i, ∑ j, GS 3 (ds (x i) (x j)) - #univ • w0) / 2
  --> ⊢ #univ • 0.3 - ∑ x_1, Uf g (x x_1) + ∑ i, ∑ j < i, 1 / GS 4 (ds (x i) (x j)) + (∑ i, ∑ j, GS 3 (ds (x i) (x j)) - 2 * ∑ i, FK g 76 (x i) + OW g 76 76) / 2 + (R0 g + 306 * (rho g + |sT g|)) + (-0.459 - 18 * 0.34002 - 9 * w0 - OW g 76 76 / 2 - R0 g - 306 * (rho g + |sT g|)) ≤ ∑ x_1, ∑ j < x_1, 1 / √(ds (x x_1) (x j)) - ∑ x_1, ∑ A ∈ range 4, ZN A * (1 / √(ds (x x_1) fun x => RR g A ↑x)) + …
  simp only [card_univ, Fintype.card_fin, nsmul_eq_mul, Nat.cast_ofNat] at b c d ⊢; /-> b : … ≤ … + 18 * 4002e-5;  c : … - 153 * 3e-3 ≤ …;  d : ∑ i, ∑ j < i, GS 3 (ds (x i) (x j)) = (∑ i, ∑ j, GS 3 (ds (x i) (x j)) - 18 * w0) / 2  ⊢ 18 * 0.3 - ∑ x_1, Uf g (x x_1) + … + … + (R0 g + 306 * (rho g + |sT g|)) + … ≤ … -/ linarith only [b, c, d]
lemma sqrt_dom (u : ℝ) {r : ℝ} (p : 0 ≤ r) : ‖u * u * (1 / √r)‖ ≤ u * u * (1 / r) + u * u := by
  have e : 1 / r = (1/√r)^2 := by simp [p]
  have q : 0 ≤ 1/√r := by positivity
  rw [e]; generalize 1/√r = t at q
  --> t : ℝ;  q : 0 ≤ t  ⊢ ‖u * u * t‖ ≤ u * u * t ^ 2 + u * u
  rw [norm_of_nonneg (mul_nonneg (mul_self_nonneg u) q)]; /-> ⊢ u * u * t ≤ u * u * t ^ 2 + u * u -/ linarith only [sq_nonneg (u*(t-1/2)), sq_nonneg u]
lemma coulomb [HF] {g} (G : g < 4) {u : (Fin 18 → E3) → ℝ} (h : Sm u) (s0 : Fin 18 → Bool) (A : ∀ i j, i ≠ j → s0 i = s0 j → ∀ x, u (x ∘ Equiv.swap i j) = -u x) :
    Eel g * ∫ x, u x * u x ≤ ∫ x, 1/2 * ∑ i, ku u i x + u x * u x * Vc g x := by
  have a := h.dec; have b := h.dku; have v := tame_Vs (n := 18) G
  --> a : Dec u;  b : ∀ (i : Fin 18), Dec (ku u i);  v : Tame (Vs g)
  have N (i : Fin 18) (R : E3) := hardy h i (c := fun _ => R) continuous_const (fun d => tame_const (R d)) (fun _ _ => rfl) (ae_n i R)
  --> N : ∀ (i : Fin 18) (R : E3), Integrable (fun x => u x * u x * (1 / ds (x i) R)) volume ∧ ∫ (x : Fin 18 → E3), u x * u x * (1 / ds (x i) R) ≤ 4 * ∫ (x : Fin 18 → E3), ku u i x
  have E {i j : Fin 18} (l : j < i) := hardy h i (c := fun x => x j) (continuous_apply j) (fun d => (tame_xc d).ev j) (by simp [l.ne]) (ae_e l)
  --> E : ∀ {i j : Fin 18}, j < i → Integrable (fun x => u x * u x * (1 / ds (x i) (x j))) volume ∧ ∫ (x : Fin 18 → E3), u x * u x * (1 / ds (x i) (x j)) ≤ 4 * ∫ (x : Fin 18 → E3), ku u i x
  have S {r : (Fin 18 → E3) → ℝ} (i : Integrable fun x => u x * u x * (1 / r x)) (c : Continuous r) (p : ∀ x, 0 ≤ r x) : Integrable fun x => u x * u x * (1 / √(r x)) :=
   by
    refine (i.add (a.mul a.tame).int).mono' (f := fun x => u x * u x * (1 / √(r x))) (by have := a.1; apply Measurable.aestronglyMeasurable; fun_prop) (ae_of_all _ fun x => by
      --> x : Fin 18 → E3
      --> ⊢ ‖u x * u x * (1 / √(r x))‖ ≤ ((fun x => u x * u x * (1 / r x)) + fun x => u x * u x) x
      exact sqrt_dom (u x) (p x))
  have I : Integrable fun x => u x * u x * Vc g x := by
    simp only [Vc, mul_sum, mul_sub, mul_left_comm _ (ZN _)]
    --> ⊢ Integrable (fun x => ∑ x_1, (∑ i < x_1, u x * u x * (1 / √(ds (x x_1) (x i))) - ∑ x_2 ∈ range 4, ZN x_2 * (u x * u x * (1 / √(ds (x x_1) fun x => RR g x_2 ↑x))))) volume
    exact integrable_finset_sum _ fun i _ => (integrable_finset_sum _ fun j l => S (E (mem_Iio.1 l)).1 (by unfold ds; fun_prop) fun _ => ds_nn _ _).sub (integrable_finset_sum _ fun A _ => (S (N i _).1 (by unfold ds; fun_prop) fun _ => ds_nn _ _).const_mul _)
  have J (i A) := (N i (RR g A ·)).1.const_mul (he A)
  --> J : ∀ (i : Fin 18) (A : ℕ), Integrable (fun x => he A * (u x * u x * (1 / ds (x i) fun x => RR g A ↑x))) volume
  have K (i) := integrable_finset_sum (range 4) fun A _ => J i A
  --> K : ∀ (i : Fin 18), Integrable (fun a => ∑ i_1 ∈ range 4, he i_1 * (u a * u a * (1 / ds (a i) fun x => RR g i_1 ↑x))) volume
  have L := integrable_finset_sum univ fun i _ => K i
  --> L : Integrable (fun a => ∑ i, ∑ i_1 ∈ range 4, he i_1 * (u a * u a * (1 / ds (a i) fun x => RR g i_1 ↑x))) volume
  have M := integral_mono_ae (f := fun x => u x * u x * Vs g x + Eel g * (u x * u x)) (Dec.int (by fun_prop)) (I.add L) (by
    --> ⊢ (fun x => u x * u x * Vs g x + Eel g * (u x * u x)) ≤ᵐ[volume] (fun x => u x * u x * Vc g x) + fun a => ∑ i, ∑ i_1 ∈ range 4, he i_1 * (u a * u a * (1 / ds (a i) fun x => RR g i_1 ↑x))
    filter_upwards [ae_all_iff.2 fun i : Fin 18 => ae_all_iff.2 fun A => ae_n i (RR g A ·), ae_all_iff.2 fun i : Fin 18 => ae_all_iff.2 fun j => ae_all_iff.2 fun l : j < i => ae_e l] with x p q
    --> x : Fin 18 → E3;  p : ∀ (i : Fin 18) (i_1 : ℕ), 0 < ds (x i) fun x => RR g i_1 ↑x
    --> q : ∀ (i i_1 : Fin 18), i_1 < i → 0 < ds (x i) (x i_1)  ⊢ … ≤ ((fun x => u x * u x * Vc g x) + …) x
    simpa only [Pi.add_apply, mul_add, mul_sum, mul_left_comm _ (he _), mul_comm (Eel g)] using mul_le_mul_of_nonneg_left (Vs_le g x p q) (mul_self_nonneg (u x)))
  --> M : ∫ (x : Fin 18 → E3), u x * u x * Vs g x + Eel g * (u x * u x) ≤ ∫ (x : Fin 18 → E3), ((fun x => u x * u x * Vc g x) + fun a => ∑ i, ∑ i_1 ∈ range 4, he i_1 * (u a * u a * (1 / ds (a i) fun x => RR g i_1 ↑x))) x
  rw [integral_add' I L, integral_finset_sum _ fun i _ => K i] at M
  --> M : … ≤ (∫ (a : Fin 18 → E3), u a * u a * Vc g a) + ∑ i, ∫ (a : Fin 18 → E3), …
  simp only [integral_finset_sum _ fun A _ => J _ A, integral_const_mul] at M
  --> M : … ≤ … + ∑ x, ∑ x_1 ∈ range 4, he x_1 * ∫ (a : Fin 18 → E3), u a * u a * (1 / ds (a x) fun x => RR g x_1 ↑x)
  have P := sum_le_sum (s := univ) fun i _ => sle (n := 4) fun A _ => mul_le_mul_of_nonneg_left (N i (RR g A ·)).2 (show 0 ≤ he A by unfold he; /-> ⊢ 0 ≤ if A % 2 = 0 then 2e-6 else 4e-6 -/ positivity)
  --> P : ∑ i, ∑ i_1 ∈ range 4, he i_1 * ∫ (x : Fin 18 → E3), u x * u x * (1 / ds (x i) fun x => RR g i_1 ↑x) ≤ ∑ i, ∑ i_1 ∈ range 4, he i_1 * (4 * ∫ (x : Fin 18 → E3), ku u i x)
  simp only [← sum_mul, ← mul_sum, show ∑ A ∈ range 4, he A = 0.000012 by norm_num [he, sum_range_succ]] at P
  --> P : … ≤ 12e-6 * (4 * ∑ i, ∫ (x : Fin 18 → E3), ku u i x)
  have Q := spatial G h s0 A
  --> Q : 0 ≤ ∫ (x : Fin 18 → E3), 0.499952 * ∑ i, ku u i x + u x * u x * Vs g x
  rw [integral_add (Dec.int (by fun_prop)) I]; ilin at M Q ⊢; /-> M : (∫ (x : Fin 18 → E3), u x * u x * Vs g x) + Eel g * ∫ (a : Fin 18 → E3), u a * u a ≤ …;  Q : 0 ≤ (0.499952 * ∑ i, ∫ (x : Fin 18 → E3), ku u i x) + ∫ (x : Fin 18 → E3), u x * u x * Vs g x  ⊢ … ≤ (1 / 2 * ∑ i, ∫ (x : Fin 18 → E3), ku u i x) + ∫ (a : Fin 18 → E3), u a * u a * Vc g a -/ linarith only [M, P, Q]
end

end
/-! ## The claim -/
def nucs (g : ℕ) : List (ℝ × Space) := [0, 1, 2, 3].map fun A => (ZN A, WithLp.toLp 2 fun d => RR g A d)
lemma nucs_eq (g : Fin 4) : geometries g = nucs g := by
  fin_cases g <;> norm_num [geometries, nucs, ZN, funext_iff, Fin.forall_fin_succ, RR, co, Rn, hx]
lemma norm_ds (x y : Space) : ‖x - y‖ = √(ds x.ofLp y.ofLp) := by simp [EuclideanSpace.norm_eq, ds]
lemma total [HF] (g : Fin 4) : TotalEnergyAtLeast 18 9 (geometries g) (bound g) := by
  intro f a b c
  --> f : (Fin 18 → Space) → ℝ;  a : ContDiff ℝ (↑⊤) f;  b : HasCompactSupport f
  --> c : ∀ (i j : Fin 18), i ≠ j → (↑i < 9 ↔ ↑j < 9) → ∀ (x : Fin 18 → Space), f (x ∘ ⇑(Equiv.swap i j)) = -f x
  --> ⊢ (bound ↑g - nuclearRepulsion (geometries g)) * ∫ (x : Fin 18 → Space), f x ^ 2 ≤ ∫ (x : Fin 18 → Space), kinetic f x + potential (geometries g) x * f x ^ 2
  let L : (Fin 18 → E3) ≃L[ℝ] (Fin 18 → Space) := .piCongrRight fun _ => (EuclideanSpace.equiv (Fin 3) ℝ).symm
  have S : Sm (f ∘ L) := ⟨(a.of_le (by simp)).comp L.contDiff, b.comp_homeomorph L.toHomeomorph⟩
  have H := coulomb g.2 S (fun i => i.1 < 9) fun i j n e x => c i j n (by simpa using e) (L x)
  --> H : Eel ↑g * ∫ (x : Fin 18 → E3), (f ∘ ⇑L) x * (f ∘ ⇑L) x ≤ ∫ (x : Fin 18 → E3), 1 / 2 * ∑ i, ku (f ∘ ⇑L) i x + (f ∘ ⇑L) x * (f ∘ ⇑L) x * Vc (↑g) x
  have m : MeasurePreserving L := volume_preserving_pi fun _ => PiLp.volume_preserving_toLp _
  have I (F : _ → ℝ) := m.integral_comp L.toHomeomorph.measurableEmbedding F
  --> I : ∀ (F : (Fin 18 → Space) → ℝ), ∫ (x : Fin 18 → E3), F (L x) ∂volume = ∫ (y : Fin 18 → Space), F y ∂volume
  have N : nuclearRepulsion (nucs g) = Enn g := by
    simp [nucs, nuclearRepulsion, norm_ds, ds, Enn, sum_range_succ, Fin.sum_univ_three]; ring
  rw [← I, ← I, nucs_eq, N]
  --> ⊢ (bound ↑g - Enn ↑g) * ∫ (x : Fin 18 → E3), f (L x) ^ 2 ∂volume ≤ ∫ (x : Fin 18 → E3), kinetic f (L x) + potential (nucs ↑g) (L x) * f (L x) ^ 2 ∂volume
  refine (mul_le_mul_of_nonneg_right (sub_le_iff_le_add.2 (F_bound g g.2)) (by positivity)).trans ?_
  --> ⊢ Eel ↑g * … ≤ …
  simp only [sq]; refine H.trans_eq (integral_congr_ae (ae_of_all _ fun x => congrArg₂ (· + ·) ?_ ((mul_comm _ _).trans (congrArg (· * _) ?_))))
  --> x : Fin 18 → E3  ⊢ 1 / 2 * ∑ i, ku (f ∘ ⇑L) i x = kinetic f (L x)
  · have e (i d) : L (Pi.single i (Pi.single d 1)) = Pi.single i (EuclideanSpace.single d 1) := by
      funext j; /-> j : Fin 18  ⊢ L (Pi.single i (Pi.single d 1)) j = Pi.single i (EuclideanSpace.single d 1) j -/ by_cases e : j = i <;> simp [L, e]
    simp only [ku, S.du_eq, L.comp_right_fderiv, kinetic, mul_sum]
    --> ⊢ ∑ x_1, ∑ i, 1 / 2 * ((fderiv ℝ f (L x) ∘SL ↑L) (Pi.single x_1 (Pi.single i 1)) * (fderiv ℝ f (L x) ∘SL ↑L) (Pi.single x_1 (Pi.single i 1))) = ∑ i, ∑ k, (fderiv ℝ f (L x)) (Pi.single i (EuclideanSpace.single k 1)) ^ 2 / 2
    exact sum_congr rfl fun i _ => sum_congr rfl fun d _ => by simp [e]; /-> i : Fin 18;  x✝¹ : i ∈ univ;  d : Fin 3;  x✝ : d ∈ univ  ⊢ 2⁻¹ * ((fderiv ℝ f (L x)) (Pi.single i (EuclideanSpace.single d 1)) * (fderiv ℝ f (L x)) (Pi.single i (EuclideanSpace.single d 1))) = (fderiv ℝ f (L x)) (Pi.single i (EuclideanSpace.single d 1)) ^ 2 / 2 -/ ring
  --> x : Fin 18 → E3  ⊢ Vc (↑g) x = potential (nucs ↑g) (L x)
  refine sum_congr rfl fun i _ => ?_
  --> i : Fin 18;  x✝ : i ∈ univ
  --> ⊢ ∑ j < i, 1 / √(ds (x i) (x j)) - ∑ A ∈ range 4, ZN A * (1 / √(ds (x i) fun x => RR (↑g) A ↑x)) = ∑ j < i, 1 / ‖L x i - L x j‖ - (List.map (fun n => n.1 / ‖L x i - n.2‖) (nucs ↑g)).sum
  simp [nucs, norm_ds, L, sum_range_succ]; /-> ⊢ ZN 0 * (√(ds (x i) fun x => RR (↑g) 0 ↑x))⁻¹ + ZN 1 * (√(ds (x i) fun x => RR (↑g) 1 ↑x))⁻¹ + ZN 2 * (√(ds (x i) fun x => RR (↑g) 2 ↑x))⁻¹ + ZN 3 * (√(ds (x i) fun x => RR (↑g) 3 ↑x))⁻¹ = ZN 0 / √(ds (x i) fun x => RR (↑g) 0 ↑x) + (ZN 1 / √(ds (x i) fun x => RR (↑g) 1 ↑x) + (ZN 2 / √(ds (x i) fun x => RR (↑g) 2 ↑x) + ZN 3 / √(ds (x i) fun x => RR (↑g) 3 ↑x))) -/ ring
end Numerics
theorem main : Facts → Claim (-154.150425) := fun h =>
  have : Numerics.HF := ⟨h⟩
  ⟨fun g => Numerics.bound g, Numerics.total, by norm_num [Fin.sum_univ_succ, Numerics.bound]⟩
```
